# An electron crystal in a moiré bilayer: bounds proved in Lean

## Problem

I want rigorous lower and upper bounds on the ground-state energy of the generalised Wigner crystal that forms in a moiré bilayer such as WSe₂/WS₂ when there is one electron for every three moiré cells, in effective hartree per electron. In effective atomic units, the moiré lattice constant is 10.85, and each electron feels the potential −2 × 0.0394 × Σ cos(b·r + π/4), summed over three shortest reciprocal vectors b that are 120° apart. You may not assume that the electrons form a lattice. The electrons are nonrelativistic, have spin 1/2 and repel as 1/r, and a rigid, uniform positive background makes the system neutral. The energy includes the background's own. The n² electrons move in a plane, and the background covers n × n cells of it, in the limit of large n.

## Result

The exact value is between -0.1303582 and -0.122963. The bounds differ by 5.7% of the size of the lower one.

## The claim in Lean 4

```lean
import Mathlib

open MeasureTheory

abbrev Space := EuclideanSpace ℝ (Fin 2)

/-- `ψ` is a normalised state of `N` electrons, of which the first `up` have spin up. -/
def IsState (N up : ℕ) (ψ : (Fin N → Space) → ℝ) : Prop :=
  ContDiff ℝ (⊤ : ℕ∞) ψ ∧ HasCompactSupport ψ ∧
    (∀ i j : Fin N, i ≠ j → (i.val < up ↔ j.val < up) → ∀ x, ψ (x ∘ Equiv.swap i j) = -ψ x) ∧
    ∫ x, ψ x ^ 2 = 1

noncomputable def kinetic {N : ℕ} (ψ : (Fin N → Space) → ℝ) : ℝ :=
  1 / 2 * ∫ x, ∑ i, ∑ k, fderiv ℝ ψ x (Pi.single i (EuclideanSpace.single k 1)) ^ 2

/-- The mean energy of `ψ`, if particles at `x` have the potential energy `V x`. -/
noncomputable def energy {N : ℕ} (V ψ : (Fin N → Space) → ℝ) : ℝ :=
  kinetic ψ + ∫ x, V x * ψ x ^ 2

/-- The edges of a cell, which has one electron and a unit of uniform positive charge. -/
noncomputable def edge : Fin 2 → Space :=
  ![!₂[10.85 * √3, 0], !₂[5.425 * √3, 16.275]]

/-- The electric potential at `r` of the positive charge in `n` cells along each edge. -/
noncomputable def background (n : ℕ) (r : Space) : ℝ :=
  ∫ t in Set.Icc (0 : Fin 2 → ℝ) (fun _ => n), 1 / ‖r - ∑ k, t k • edge k‖

/-- The Coulomb energy of electrons at `x` and of that positive charge. -/
noncomputable def coulomb {N : ℕ} (n : ℕ) (x : Fin N → Space) : ℝ :=
  (∑ i, ∑ j ∈ Finset.Iio i, 1 / ‖x i - x j‖) - (∑ i, background n (x i)) +
    (∫ t in Set.Icc (0 : Fin 2 → ℝ) (fun _ => n), background n (∑ k, t k • edge k)) / 2

noncomputable def wave (s : ℝ) : ℝ := Real.cos (4 * Real.pi / (10.85 * √3) * s + Real.pi / 4)

/-- The moiré potential. -/
noncomputable def moire (r : Space) : ℝ :=
  -2 * 0.0394 * (wave (r 0) + wave ((√3 * r 1 - r 0) / 2) + wave ((-√3 * r 1 - r 0) / 2))

/-- At every large enough size, every state's energy per electron is at least `bound`. -/
def Claim (bound : ℝ) : Prop :=
  ∀ᶠ n : ℕ in Filter.atTop, ∀ ψ, IsState (n ^ 2) (n ^ 2 / 2) ψ →
    n ^ 2 * bound ≤ energy (fun x => coulomb n x + ∑ i, moire (x i)) ψ
```

## Numerical facts

These assertions were checked in ball arithmetic. The proof assumes them, as the proposition `Facts` about exact real numbers, with their definitions in the namespace `Numerics`. A body of `...` stands for an array in the certificate.

```python
bits = 128

# ---------------- Upper bound: the orbital is a trigonometric polynomial on a box.
def cr(a: Nat, b: Nat) -> Real: ...
def ci(a: Nat, b: Nat) -> Real: ...
def sg(a: Nat) -> Real:
    return (-1) ** a
assert all(cr(32 - a, 32 - b) == cr(a, b) and ci(32 - a, 32 - b) == -ci(a, b) for a in range(33) for b in range(33))
assert all(sum(cr(a, b) * (sg(a) * (real(a) - 16) ** p) for a in range(33)) == 0 and sum(ci(a, b) * (sg(a) * (real(a) - 16) ** p) for a in range(33)) == 0 for b in range(33) for p in range(2))
assert all(sum(cr(b, a) * (sg(a) * (real(a) - 16) ** p) for a in range(33)) == 0 and sum(ci(b, a) * (sg(a) * (real(a) - 16) ** p) for a in range(33)) == 0 for b in range(33) for p in range(2))
assert sum((cr(a, b) * cr(a, b) + ci(a, b) * ci(a, b)) * sg(a) for a in range(33) for b in range(33)) == 0
Lx = 10.85 * sqrt(3)
Ly = 16.275
def kx(a: Nat, o: Nat, L: Real) -> Real:
    return (real(a) - o) * pi / L
@table(65, 65)
def rr(m: Nat, n: Nat) -> Real:
    return sum((sum((cr(a, b) * cr(c, d) - ci(a, b) * ci(c, d) if b + d == n else 0) for b in range(33) for d in range(33)) if a + c == m else 0) for a in range(33) for c in range(33))
@table(65, 65)
def ri(m: Nat, n: Nat) -> Real:
    return sum((sum((cr(a, b) * ci(c, d) + ci(a, b) * cr(c, d) if b + d == n else 0) for b in range(33) for d in range(33)) if a + c == m else 0) for a in range(33) for c in range(33))
nrm = rr(32, 32)
kin = sum((cr(a, b) * cr(a, b) + ci(a, b) * ci(a, b)) * (kx(a, 16, Lx) ** 2 + kx(b, 16, Ly) ** 2) for a in range(33) for b in range(33)) / nrm / 2
def wv(a: Nat, b: Nat) -> Real:
    return (rr(a, b) * cos(pi / 4) + ri(a, b) * sin(pi / 4)) / nrm
pot = -2 * 0.0394 * (wv(36, 32) + wv(30, 35) + wv(30, 29))
def cw(a: Nat, b: Nat) -> Real:
    return (1 + cos(kx(a, 32, Lx) * Lx) + cos(kx(a, 32, Lx) * (Lx / 2) + kx(b, 32, Ly) * Ly) + cos(kx(a, 32, Lx) * (Lx + Lx / 2) + kx(b, 32, Ly) * Ly)) * (rr(a, b) * rr(a, b) + ri(a, b) * ri(a, b)) / nrm ** 2 / (4 * Lx * Ly)
har = sum((0 if a == 32 and b == 32 else cw(a, b) * pi / sqrt(kx(a, 32, Lx) ** 2 + kx(b, 32, Ly) ** 2)) for a in range(65) for b in range(65))
def sn(i: Nat, a: Nat, L: Real) -> Real:
    return 1 if (kx(a, 32, L) - kx(i, 700, 1000)) * L == 0 else sin((kx(a, 32, L) - kx(i, 700, 1000)) * L) / ((kx(a, 32, L) - kx(i, 700, 1000)) * L)
@table(1401, 65)
def snx(i: Nat, a: Nat) -> Real:
    return sn(i, a, Lx)
@table(1401, 65)
def sr(j: Nat, a: Nat) -> Real:
    return sum(rr(a, b) * sn(j, b, Ly) for b in range(65))
@table(1401, 65)
def si(j: Nat, a: Nat) -> Real:
    return sum(ri(a, b) * sn(j, b, Ly) for b in range(65))
def ft(i: Nat, j: Nat) -> Real:
    return (sum(sr(j, a) * snx(i, a) for a in range(65)) / nrm) ** 2 + (sum(si(j, a) * snx(i, a) for a in range(65)) / nrm) ** 2
slf = sum(ft(i, j) * (pi / 2000 ** 2) * (500 * boys(0, (kx(i, 700, 1000) ** 2 + kx(j, 700, 1000) ** 2) / 4 * 500 ** 2)) for i in range(1401) for j in range(1401))
assert 0 < nrm
assert show(kin + pot + har - (slf + 0.001993) / sqrt(pi)) < -0.122963

# ---------------- Lower bound.
# A hexagonal moire cell is three rhombi k, with coordinates s, y in [0, 1].
# An electron's type t counts the other electrons in its cell (0, 1, or 2 for more).
# The bits of m say which of the 18 surrounding cells w are occupied; w = 18 is its own cell and 19 is any other.
# r < 289 numbers the offsets between cells, and 144 is zero.
def nG() -> Nat: ...
def nB() -> Nat: ...
def nJ() -> Nat: ...
def nN() -> Nat: ...
def Gd(r: Nat, a: Nat, b: Nat) -> Real: ...
def Eb(t: Nat, a: Nat, b: Nat) -> Real: ...
def Pd(w: Nat, a: Nat, b: Nat) -> Real: ...
def Dd(w: Nat, a: Nat, b: Nat) -> Real: ...
def Th(w: Nat, k: Nat, a: Nat, b: Nat) -> Real: ...
def Ev(w: Nat, k: Nat, a: Nat, b: Nat) -> Real: ...
def wo(r: Nat) -> Nat: ...
def wr(w: Nat) -> Nat: ...
def fd(k: Nat, a: Nat, i: Nat, j: Nat) -> Real: ...
def vd(c: Nat, k: Nat, a: Nat, e: Nat, i: Nat, j: Nat) -> Real: ...
def sc(c: Nat) -> Real: ...
def al(t: Nat, w: Nat, k: Nat, i: Nat, j: Nat) -> Real: ...
def ka(t: Nat, w: Nat) -> Real: ...
def lf(a: Nat) -> Real: ...
def bt(d: Nat, k: Nat, i: Nat) -> Real: ...
def sub(c: Nat) -> Nat: ...
def nd(n: Nat, f: Nat) -> Nat: ...
def lo(n: Nat, x: Nat) -> Real: ...
def hi(n: Nat, x: Nat) -> Real: ...
def wd(n: Nat, p: Nat) -> Real: ...
def root(t: Nat, u: Nat, r: Nat, k: Nat, l: Nat, a: Nat, b: Nat) -> Nat: ...
def jc(n: Nat) -> Nat: ...
def jm(n: Nat) -> Nat: ...
def jmid(n: Nat) -> Real: ...
def jrad(n: Nat) -> Real: ...
def pw(g: Nat, w: Nat) -> Nat: ...
def pc(g: Nat, c: Nat) -> Nat: ...
def es(k: Nat, e: Nat, i: Nat) -> Nat: ...
def Jt(n: Nat, j: Nat) -> Real: ...
def tau(n: Nat) -> Real: ...
def par(i: Nat) -> Real: ...
def er(k: Nat) -> Nat:
    return 161 if k == 0 else 128 if k == 1 else 143
def bo(t: Nat, m: Nat, w: Nat) -> Nat:
    return min(t, 1) if w == 18 else m // 2 ** w % 2
def ac(t: Nat, w: Nat) -> Nat:
    return 1 if (t == 0 and w < 6) or (t == 1 and w == 18) else 0
def cl(t: Nat, m: Nat) -> Nat:
    return m % 64 if t == 0 else 63 + t
# Decompression. The proof uses nothing about how Nd, phi and ji are defined.
def lg(a: Nat, i: Nat) -> Real: ...
def le(a: Nat, i: Nat) -> Real: ...
def Nl(c: Nat, x: Nat, z: Nat, a: Nat, b: Nat) -> Real: ...
def cg(t: Nat, m: Nat) -> Nat: ...
def gk(g: Nat, k: Nat) -> Nat: ...
def grp(n: Nat) -> Nat: ...
def code(n: Nat, p: Nat) -> Nat: ...
def bas(g: Nat, w: Nat, a: Nat, b: Nat, p: Nat) -> Nat: ...
def avg0(g: Nat, w: Nat, a: Nat, b: Nat) -> Real: ...
def Jl(n: Nat, b: Nat) -> Real: ...
@table(66, 3, 3, 3, 13, 13)
def Nd(c: Nat, k: Nat, x: Nat, z: Nat, i: Nat, j: Nat) -> Real:
    return sum(Nl(pc(k, c), x, z, a, b) * lg(a, i) * lg(b, j) for a in range(13) for b in range(13))
@table(3, 262144, 3)
def ji(t: Nat, m: Nat, k: Nat) -> Nat:
    return cg(t, m) // 6 * 6 + gk(cg(t, m) % 6, k)
def dec(n: Nat, g: Nat, w: Nat, a: Nat, b: Nat) -> Real:
    return avg0(g, w, a, b) + (real(sum(code(n, p) * bas(g, w, a, b, p) + 35184372088832 for p in range(224))) - sum(code(n, p) * 1073741824 + 32768 * bas(g, w, a, b, p) for p in range(224))) / 274877906944
@table(nJ(), 2, 10, 10)
def ph0(n: Nat, e: Nat, a: Nat, b: Nat) -> Real:
    return (1 - real(2 * e)) * Jl(sum(2 ** i * bo(jc(n) - 63, jm(n), es(2 * e, e, i)) for i in range(14)), b) if a == 1 else dec(n // 3, grp(n // 3), n % 3 * 2 + e, a, b)
@table(nJ(), 2, 10, 10)
def ph1(n: Nat, e: Nat, i: Nat, b: Nat) -> Real:
    return sum(ph0(n, e, a, b) * le(a, i) for a in range(10))
@table(nJ(), 2, 10, 10)
def phi(n: Nat, e: Nat, i: Nat, j: Nat) -> Real:
    return sum(ph1(n, e, i, j + b) * lg(j + b, j) for b in range(10 - j))
l2 = 10.85 * 10.85 / 3
def Me(a: Nat, b: Nat) -> Real:
    return l2 if a == b else -l2 / 2
# Fact w1
assert all(wr(w) < 289 and wo(wr(w)) == w for w in range(19))
# Fact w2
assert all((wo(r) == 19 or (wo(r) < 19 and wr(wo(r)) == r)) and all(ac(t, wo(288 - r)) == ac(t, wo(r)) for t in range(3)) for r in range(289))
# Fact w3
assert wr(18) == 144 and all(wr(2 * k) == er(k) and wr(2 * ((k + 1) % 3) + 1) == 288 - er(k) for k in range(3))
# Fact w4
assert all(es(k, 0, i) < 19 and es(k, 1, i) < 19 and wr(es(k, 0, i)) // 17 + 8 == wr(es(k, 1, i)) // 17 + er(k) // 17 and wr(es(k, 0, i)) % 17 + 8 == wr(es(k, 1, i)) % 17 + er(k) % 17 for k in range(3) for i in range(14))

# The kernel Gd is positive definite on the infinite lattice.
@table(nB() + 20)
def win(i: Nat) -> Real:
    return sin(pi * (i - 7) / (nB() - 7)) if 8 <= i and i < nB() else 0
@table(17)
def WW(i: Nat) -> Real:
    return sum(win(z + 8) * win(z + i) for z in range(nB()))
def ang(k: Nat, i: Nat) -> Real:
    return 2 * pi * k * (real(i) - 8) / nB()
@table(nB(), 17, 2, 2)
def tc(k: Nat, i: Nat, x: Nat, z: Nat) -> Real:
    return cos(ang(k, i) + (real(x) - z) * (pi / 2)) / WW(i)
@table(nB(), 17, 2, 2)
def ts(k: Nat, i: Nat, x: Nat, z: Nat) -> Real:
    return sin(ang(k, i) + (real(x) - z) * (pi / 2)) / WW(i)
@table(nB(), nG(), nG(), 17)
def Hc(k: Nat, a: Nat, b: Nat, j: Nat) -> Real:
    return sum(Gd(i * 17 + j, a, b) * tc(k, i, 0, 0) for i in range(17))
@table(nB(), nG(), nG(), 17)
def Hs(k: Nat, a: Nat, b: Nat, j: Nat) -> Real:
    return sum(Gd(i * 17 + j, a, b) * ts(k, i, 0, 0) for i in range(17))
def HH(k: Nat, l: Nat, a: Nat, b: Nat, x: Nat, z: Nat) -> Real:
    return sum(Hc(k, a, b, j) * tc(l, j, x, z) - Hs(k, a, b, j) * ts(l, j, x, z) for j in range(17))
# Fact g1
assert 0 < nB() and all(0 < WW(i) for i in range(17))
# Fact g2
assert all(psd(nG() * 2, lambda a, b: HH(k, l, a // 2, b // 2, a % 2, b % 2)) for k in range(nB()) for l in range(nB()))
@table(4, 289, 45, nG())
def G1(u: Nat, r: Nat, b: Nat, x: Nat) -> Real:
    return sum(Gd(r, x, z) * Eb(u, b, z) for z in range(nG()))
@table(4, 4, 289, 45, 45)
def Gt(t: Nat, u: Nat, r: Nat, a: Nat, b: Nat) -> Real:
    return sum(Eb(t, a, x) * G1(u, r, b, x) for x in range(nG()))
def gb(t: Nat, r: Nat, a: Nat) -> Real:
    return sum(Gt(t, 3, r, a, b) + Gt(3, t, 288 - r, b, a) for b in range(45)) / 2
def gg(r: Nat) -> Real:
    return sum(Gt(3, 3, r, a, b) for a in range(45) for b in range(45))
# Fact g3
assert all(abs(sum(gb(t, r, a) for r in range(289)) - (lf(a) if a < 15 else 0)) + 1e-12 * sum(abs(gb(t, r, a)) for r in range(289)) <= 1e-9 for t in range(3) for a in range(45))
# Fact g4
assert abs(sum(gg(r) for r in range(289)) - par(2)) + 1e-12 * sum(abs(gg(r)) for r in range(289)) <= 1e-9 and 0 <= par(2) and 0 <= par(1)

# Squares for pairs of close electrons, and the cancellation of everything that isn't in the Hamiltonian.
def MM(t: Nat, u: Nat, r: Nat, a: Nat, b: Nat) -> Real:
    return Gt(t, u, r, a, b) + (Pd(wo(r), a, b) if u == t and ac(t, wo(r)) == 1 else 0)
@table(3, 3, 289, 45, 45)
def Ms(t: Nat, u: Nat, r: Nat, a: Nat, b: Nat) -> Real:
    return (MM(t, u, r, a, b) + MM(u, t, 288 - r, b, a)) / 2
def An(t: Nat, u: Nat, r: Nat, a: Nat, b: Nat) -> Real:
    return Ms(t, u, r, 30 + a, b) + (Ms(t, u, r, 15 + a, b) if b < 15 else 0)
# Fact m1
assert all((r == 144 and (u != t or t == 0)) or all(Ms(t, u, r, 15 + a, 15 + b) == 0 and Ms(t, u, r, 30 + a, 30 + b) == 0 and (((u == t and ac(t, wo(r)) == 1) and a < 9) or Ms(t, u, r, 15 + a, b) == 0) for a in range(15) for b in range(15)) for t in range(3) for u in range(3) for r in range(289))
# Fact m2
assert all(ac(t, wo(r)) != 1 or psd(90, lambda a, b: (Dd(wo(r), a, b) if b < 45 else 2 * Pd(wo(r), a, b - 45)) if a < 45 else (0 if b < 45 else Dd(wo(288 - r), a - 45, b - 45))) for t in range(3) for r in range(289))
# Fact m3
assert all(ac(t, w) != 1 or (psd(45, lambda a, b: Dd(w, a, b)) and all(psd(4, lambda a, b: (Th(w, k, a, b) if b < 2 else 2 * Me(a, b - 2)) if a < 2 else (0 if b < 2 else sum(Ev(w, k, e, a - 2) * Ev(w, k, e, b - 2) for e in range(2)))) for k in range(3))) for t in range(3) for w in range(19))
# Fact m4
assert all((b < 15 and 0 < r // 17 and r // 17 < 16 and 0 < r % 17 and r % 17 < 16) or r == 144 or r == wr(e) or An(0, u, r, 9 + e, b) == 0 for u in range(3) for r in range(289) for e in range(6) for b in range(30))
# Fact m5
assert all(r == 144 or z == 144 or r + 144 != z + er(k) or An(0, u, r, 9 + 2 * k, b) + An(0, u, z, 9 + (2 * ((k + 1) % 3) + 1), b) == 0 for u in range(3) for r in range(289) for z in range(289) for k in range(3) for b in range(30))
@table(66, 3, 15, 2, 6, 6)
def Vc(c: Nat, k: Nat, a: Nat, e: Nat, i: Nat, j: Nat) -> Real:
    return sc(c) * vd(0, k, a, e, i, j) if a < 9 else vd(c, k, a, e, i, j)
# Fact v1
assert all(Vc(c, k, a, 0, 0, j) + Vc(c, (k + 1) % 3, a, 1, 0, j) == 0 and all(sum(Vc(c, k, a, e, i, j) for i in range(6)) == (1 if a == 9 + (2 * k + e) and j == 0 and c < 64 and bo(0, c, 2 * k + e) == 0 else real(0)) for e in range(2)) for c in range(66) for k in range(3) for a in range(15) for j in range(6))

# bt takes a polynomial's values to positive multiples of its Bernstein coefficients.
# Fact b1
assert all(sum(bt(d, k, i) * (real(j) ** k * (real(d) - j) ** (d - k)) for k in range(d+1)) == (factorial(d) * real(d) ** d if i == j else 0) for d in range(13) for i in range(d+1) for j in range(d+1))
def nod(A: Real, B: Real, d: Nat, i: Nat) -> Real:
    return A + (B - A) * i / d
def ff(k: Nat, a: Nat, S: Real, Y: Real) -> Real:
    return sum(sum(fd(k, a, I, J) * S ** I for I in range(5)) * Y ** J for J in range(5))
def lfe(k: Nat, S: Real, Y: Real) -> Real:
    return sum(lf(a) * ff(k, a, S, Y) for a in range(15))
# Fact b2
assert all(0 <= sum(bt(4, b, j) * sum(bt(4, a, i) * (par(3) - lfe(k, nod(0, 1, 4, i), nod(0, 1, 4, j))) for i in range(5)) for j in range(5)) for k in range(3) for a in range(5) for b in range(5))

# One electron, given its nearest neighbours: a 5 by 5 matrix polynomial is positive definite.
def us(c: Nat, w: Nat) -> Real:
    return real(bo(c - 63, c, w)) if ac(c - 63, w) == 1 else 0
@table(66, 45, 45)
def Dc(c: Nat, a: Nat, b: Nat) -> Real:
    return (Gt(c - 63, c - 63, 144, a, b) + sum(us(c, w) * Dd(w, a, b) for w in range(19))) / 2 + (1e-9 if a == b else 0)
@table(66, 3, 5, 5)
def Cc(c: Nat, k: Nat, x: Nat, z: Nat) -> Real:
    return Me(x, z) / 2 - sc(c) ** 2 * sum(us(c, w) * Th(w, k, x - 3, z - 3) for w in range(19)) if 2 < x and 2 < z else -2 * Me(x, z) if 0 < x and x < 3 and 0 < z and z < 3 else 0
def mchk(c: Nat, k: Nat, A: Real, B: Real, C: Real, D: Real) -> Nat:
    @table(13, 13)
    def p0(i: Nat, j: Nat) -> Real:
        return nod(A, B, 12, i) ** j
    @table(13, 13)
    def p1(i: Nat, j: Nat) -> Real:
        return nod(C, D, 12, i) ** j
    @table(13, 13, 15, 2)
    def v(i: Nat, j: Nat, a: Nat, e: Nat) -> Real:
        return sum(sum(Vc(c, k, a, 0, I, J) * p0(i, I) for I in range(6)) * p1(j, J) for J in range(6)) if e == 0 else sum(sum(Vc(c, k, a, 1, I, J) * p1(j, I) for I in range(6)) * p0(i, J) for J in range(6))
    @table(13, 13, 15)
    def dv(i: Nat, j: Nat, a: Nat) -> Real:
        return sum(sum((real(I + 1) * Vc(c, k, a, 0, I + 1, J) if I + 1 < 6 else 0) * p0(i, I) for I in range(6)) * p1(j, J) for J in range(6)) + sum(sum((real(I + 1) * Vc(c, k, a, 1, I + 1, J) if I + 1 < 6 else 0) * p1(j, I) for I in range(6)) * p0(i, J) for J in range(6))
    @table(13, 13, 5, 45)
    def Z(i: Nat, j: Nat, x: Nat, a: Nat) -> Real:
        return (sum(sum(fd(k, a, I, J) * p0(i, I) for I in range(5)) * p1(j, J) for J in range(5)) if a < 15 else dv(i, j, a % 15)) if x == 0 else 0 if a < 15 * ((x + 1) // 2) else (-4 if x < 3 else 2) * sum(v(i, j, a % 15, e) * Me(e, (x + 1) % 2) for e in range(2))
    @table(13, 13, 5, 45)
    def DZ(i: Nat, j: Nat, z: Nat, a: Nat) -> Real:
        return sum(Dc(c, a, b) * Z(i, j, z, b) for b in range(45))
    @table(13, 13, 5, 5)
    def M0(i: Nat, j: Nat, x: Nat, z: Nat) -> Real:
        return (sum(sum(Nd(c, k, x, z, I, J) * p0(i, I) for I in range(13)) * p1(j, J) for J in range(13)) if x < 3 and z < 3 else 0) + (lfe(k, nod(A, B, 12, i), nod(C, D, 12, j)) if x + z == 0 else 0) + Cc(c, k, x, z) - sum(Z(i, j, x, a) * DZ(i, j, z, a) for a in range(45))
    @table(13, 13, 5, 5)
    def M1(a: Nat, j: Nat, x: Nat, z: Nat) -> Real:
        return sum(bt(12, a, i) * M0(i, j, x, z) for i in range(13))
    def bad(a: Nat, b: Nat) -> Nat:
        @table(5, 5)
        def S5(x: Nat, z: Nat) -> Real:
            return sum(bt(12, b, j) * M1(a, j, x, z) for j in range(13))
        @table(4, 4)
        def S4(x: Nat, z: Nat) -> Real:
            return S5(x, z) - (S5(x, 4) + S5(4, x)) * (S5(z, 4) + S5(4, z)) / (4 * S5(4, 4))
        @table(3, 3)
        def S3(x: Nat, z: Nat) -> Real:
            return S4(x, z) - (S4(x, 3) + S4(3, x)) * (S4(z, 3) + S4(3, z)) / (4 * S4(3, 3))
        @table(2, 2)
        def S2(x: Nat, z: Nat) -> Real:
            return S3(x, z) - (S3(x, 2) + S3(2, x)) * (S3(z, 2) + S3(2, z)) / (4 * S3(2, 2))
        @table(1, 1)
        def S1(x: Nat, z: Nat) -> Real:
            return S2(x, z) - (S2(x, 1) + S2(1, x)) * (S2(z, 1) + S2(1, z)) / (4 * S2(1, 1))
        return 0 if 0 < S5(4, 4) and 0 < S4(3, 3) and 0 < S3(2, 2) and 0 < S2(1, 1) and 0 < S1(0, 0) else 1
    return sum(bad(a, b) for a in range(13) for b in range(13))
# Fact c1
assert all(0 < sub(c) and all(mchk(c, k, i / sub(c), (i + 1) / sub(c), j / sub(c), (j + 1) / sub(c)) == 0 for i in range(sub(c)) for j in range(sub(c))) for c in range(66) for k in range(3))

# Two electrons: the short-range repulsion is above what the certificate uses, on a tree of boxes.
@table(1501)
def kn(j: Nat) -> Real:
    return (j / 8) ** 2 - 4
@table(1500, 8)
def mom(j: Nat, p: Nat) -> Real:
    return 2 / sqrt(pi) * (boys(p, kn(j)) - (1 / 32) ** (2 * p + 1) * boys(p, kn(j) * (1 / 32) ** 2))
def tay(j: Nat, X: Real) -> Real:
    return sum(mom(j, p) / factorial(p) * (kn(j) - X) ** p for p in range(8))
@table(1500, 8)
def tayn(j: Nat, i: Nat) -> Real:
    return tay(j, nod(kn(j), kn(j + 1), 7, i))
def wp(n: Nat, X: Real) -> Real:
    return sum(wd(n, p) * X ** p for p in range(nd(n,7)+1))
def wchk(n: Nat, j: Nat) -> Nat:
    @table(8)
    def g(i: Nat) -> Real:
        return tayn(j, i) - wp(n, nod(kn(j), kn(j + 1), 7, i))
    return sum((0 if 0 <= sum(bt(7, a, i) * g(i) for i in range(8)) else 1) for a in range(8))
def px(k: Nat, S: Real, Y: Real) -> Real:
    return S if k == 0 else -Y if k == 1 else Y - S
def py(k: Nat, S: Real, Y: Real) -> Real:
    return Y if k == 0 else S - Y if k == 1 else -S
def qd(X: Real, Y: Real) -> Real:
    return l2 * (X * (X - Y) + Y * Y)
def r2(r: Nat, k: Nat, l: Nat, S: Real, Y: Real, U: Real, V: Real) -> Real:
    return qd(real(2 * (r // 17) + r % 17) - 24 + px(l, U, V) - px(k, S, Y), real(r // 17 + 2 * (r % 17)) - 24 + py(l, U, V) - py(k, S, Y))
def alf(t: Nat, w: Nat, k: Nat, S: Real, Y: Real) -> Real:
    return 0 if w == 19 else ka(t, w) if 0 < t and 6 <= w and w < 18 else sum(sum(al(t, w, k, I, J) * S ** I for I in range(7)) * Y ** J for J in range(7))
def om(u: Nat, w: Nat, a: Nat) -> Real:
    return (a if u == 2 else 1) / (max(u, 1) if w == 18 else u + 1)
def ve(w: Nat, k: Nat, a: Nat, e: Nat, S: Real, Y: Real) -> Real:
    return Ev(w, k, e, 0) * sum(sum(vd(0, k, a, 0, I, J) * S ** I for I in range(6)) * Y ** J for J in range(6)) + Ev(w, k, e, 1) * sum(sum(vd(0, k, a, 1, I, J) * Y ** I for I in range(6)) * S ** J for J in range(6))
def rchk(n: Nat, A: Real, B: Real) -> Nat:
    d = 2
    @table(3, 3, 3, 3)
    def T0(i: Nat, j: Nat, p: Nat, q: Nat) -> Real:
        return A * (r2(nd(n, 2), nd(n, 3), nd(n, 4), nod(lo(n, 0), hi(n, 0), d, i), nod(lo(n, 1), hi(n, 1), d, j), nod(lo(n, 2), hi(n, 2), d, p), nod(lo(n, 3), hi(n, 3), d, q)) - B)
    @table(d + 1, d + 1, d + 1, d + 1)
    def T1(j: Nat, p: Nat, q: Nat, a: Nat) -> Real:
        return sum(bt(d, a, i) * T0(i, j, p, q) for i in range(d+1))
    @table(d + 1, d + 1, d + 1, d + 1)
    def T2(j: Nat, p: Nat, q: Nat, a: Nat) -> Real:
        return sum(bt(d, a, i) * T1(i, j, p, q) for i in range(d+1))
    @table(d + 1, d + 1, d + 1, d + 1)
    def T3(j: Nat, p: Nat, q: Nat, a: Nat) -> Real:
        return sum(bt(d, a, i) * T2(i, j, p, q) for i in range(d+1))
    return sum((0 if 0 <= sum(bt(d, a, i) * T3(i, j, p, q) for i in range(d+1)) else 1) for j in range(d+1) for p in range(d+1) for q in range(d+1) for a in range(d+1))
def leaf(n: Nat, t: Nat, u: Nat, r: Nat, k: Nat, l: Nat, d: Nat) -> Nat:
    @table(4, d + 1)
    def X(x: Nat, i: Nat) -> Real:
        return nod(lo(n, x), hi(n, x), d, i)
    na = 2 if u == t and ac(t, wo(r)) == 1 else 0
    @table(d + 1, d + 1, 15)
    def F0(i: Nat, j: Nat, a: Nat) -> Real:
        return ff(k, a, X(0, i), X(1, j))
    @table(d + 1, d + 1)
    def A0(i: Nat, j: Nat) -> Real:
        return om(u, wo(r), nd(n, 5)) * alf(t, wo(r), k, X(0, i), X(1, j))
    @table(d + 1, d + 1, na, 9)
    def V0(i: Nat, j: Nat, e: Nat, a: Nat) -> Real:
        return ve(wo(r), k, a, e, X(0, i), X(1, j))
    @table(d + 1, d + 1, na, 15)
    def H0(i: Nat, j: Nat, e: Nat, b: Nat) -> Real:
        return sum(V0(i, j, e, a) * Ms(t, u, r, 15 + a, b) for a in range(9))
    @table(d + 1, d + 1, 15)
    def F1(i: Nat, j: Nat, a: Nat) -> Real:
        return ff(l, a, X(2, i), X(3, j))
    @table(d + 1, d + 1)
    def A1(i: Nat, j: Nat) -> Real:
        return om(t, wo(288 - r), nd(n, 6)) * alf(u, wo(288 - r), l, X(2, i), X(3, j))
    @table(d + 1, d + 1, na, 9)
    def V1(i: Nat, j: Nat, e: Nat, a: Nat) -> Real:
        return ve(wo(288 - r), l, a, e, X(2, i), X(3, j))
    @table(d + 1, d + 1, na, 15)
    def H1(i: Nat, j: Nat, e: Nat, b: Nat) -> Real:
        return sum(V1(i, j, e, a) * Ms(u, t, 288 - r, 15 + a, b) for a in range(9))
    @table(d + 1, d + 1, 15)
    def FC(i: Nat, j: Nat, b: Nat) -> Real:
        return sum(F0(i, j, a) * Ms(t, u, r, a, b) for a in range(15))
    @table(d + 1, d + 1, d + 1, d + 1)
    def T0(i: Nat, j: Nat, p: Nat, q: Nat) -> Real:
        return wp(n, r2(r, k, l, X(0, i), X(1, j), X(2, p), X(3, q))) - (sum(FC(i, j, b) * F1(p, q, b) for b in range(15)) + A0(i, j) + A1(p, q) + sum(sum(H0(i, j, e, b) * F1(p, q, b) for b in range(15)) ** 2 + sum(H1(p, q, e, b) * F0(i, j, b) for b in range(15)) ** 2 for e in range(na)))
    @table(d + 1, d + 1, d + 1, d + 1)
    def T1(j: Nat, p: Nat, q: Nat, a: Nat) -> Real:
        return sum(bt(d, a, i) * T0(i, j, p, q) for i in range(d+1))
    @table(d + 1, d + 1, d + 1, d + 1)
    def T2(j: Nat, p: Nat, q: Nat, a: Nat) -> Real:
        return sum(bt(d, a, i) * T1(i, j, p, q) for i in range(d+1))
    @table(d + 1, d + 1, d + 1, d + 1)
    def T3(j: Nat, p: Nat, q: Nat, a: Nat) -> Real:
        return sum(bt(d, a, i) * T2(i, j, p, q) for i in range(d+1))
    return sum((0 if 0 <= sum(bt(d, a, i) * T3(i, j, p, q) for i in range(d+1)) else 1) for j in range(d+1) for p in range(d+1) for q in range(d+1) for a in range(d+1))
def kid(n: Nat, c: Nat, A: Real, B: Real) -> Nat:
    return 0 if c < n and all(nd(c, f) == nd(n, f) for f in range(7)) and all(lo(c, x) == (A if x == nd(n, 8) else lo(n, x)) and hi(c, x) == (B if x == nd(n, 8) else hi(n, x)) for x in range(4)) else 1
# Fact p1
assert all((nd(n, 8) < 4 and kid(n, nd(n, 9), lo(n, nd(n, 8)), wd(n, 0)) == 0 and kid(n, nd(n, 10), wd(n, 0), hi(n, nd(n, 8))) == 0) or (all(lo(n, x) < hi(n, x) for x in range(4)) and (5 if nd(n, 1) == nd(n, 0) and ac(nd(n, 0), wo(nd(n, 2))) == 1 else 3) <= nd(n, 7) and nd(n, 7) <= 6 and 0 < nd(n, 10) and rchk(n, 1, kn(nd(n, 9))) == 0 and rchk(n, -1, kn(nd(n, 9) + nd(n, 10))) == 0 and all(wchk(n, nd(n, 9) + j) == 0 for j in range(nd(n,10))) and leaf(n, nd(n, 0), nd(n, 1), nd(n, 2), nd(n, 3), nd(n, 4), 2 * nd(n, 7)) == 0) for n in range(nN()))
def isroot(n: Nat, t: Nat, u: Nat, r: Nat, k: Nat, l: Nat, a: Nat, b: Nat) -> Nat:
    return 0 if n < nN() and all(lo(n, x) == 0 and hi(n, x) == 1 for x in range(4)) and nd(n, 2) == r and nd(n, 3) == k and nd(n, 4) == l and ((nd(n, 0) == t and nd(n, 1) == u and nd(n, 5) == a and nd(n, 6) == b) or (wo(r) == 19 and wo(288 - r) == 19 and all(Ms(nd(n, 0), nd(n, 1), r, x, z) == Ms(t, u, r, x, z) for x in range(15) for z in range(15)))) else 1
# Fact p2
assert all((r == 144 and (u != t or t == 0)) or all(isroot(root(t, u, r, k, l, a, b), t, u, r, k, l, a, b) == 0 for k in range(3) for l in range(3) for a in range(u//2+1) for b in range(t//2+1)) for t in range(3) for u in range(3) for r in range(145))

# One electron, given all 18 cells: the local energy of its vector field phi is nearly constant.
def wt(X: Real) -> Real:
    return sum(cos(pi / 4 + p * (pi / 2)) / factorial(p) * (2 * pi / 3 * X) ** p for p in range(31))
def cn(i: Nat) -> Real:
    return (1 + cos(pi * i / 60)) / 2
@table(61, 13)
def cp(i: Nat, j: Nat) -> Real:
    return cn(i) ** j
def Vp(S: Real, Y: Real) -> Real:
    return -2 * 0.0394 * (wt(S + Y) + wt(Y - 2 * S) + wt(S - 2 * Y))
@table(61, 61)
def Vn(i: Nat, j: Nat) -> Real:
    return Vp(cn(i), cn(j))
def N1(c: Nat, i: Nat, j: Nat, x: Nat, z: Nat) -> Real:
    return sum(sum(Nd(c, 0, x, z, I, J) * cp(i, I) for I in range(13)) * cp(j, J) for J in range(13))
@table(66, 61, 61, 6)
def NN(c: Nat, i: Nat, j: Nat, e: Nat) -> Real:
    return N1(c, i, j, 0, 0) - Vn(i, j) if e == 0 else N1(c, i, j, e, e) if e < 3 else N1(c, i, j, e % 3, (e + 1) % 3) + N1(c, i, j, (e + 1) % 3, e % 3)
def ub(c: Nat, m: Nat, w: Nat) -> Nat:
    return 0 if 0 < c - 63 and 6 <= w and w < 18 else bo(c - 63, m, w)
def qn(c: Nat, i: Nat, j: Nat, A: Real, B: Real) -> Real:
    return NN(c, i, j, 0) + A * (NN(c, i, j, 3) + NN(c, i, j, 1) * A + NN(c, i, j, 4) * B) + B * (NN(c, i, j, 5) + NN(c, i, j, 2) * B)
def jl(n: Nat, i: Nat, j: Nat) -> Real:
    return (real(i + 1) * phi(n, 0, i + 1, j) if i + 1 < 10 else 0) + (real(j + 1) * phi(n, 1, j + 1, i) if j + 1 < 10 else 0) + (sum(ub(jc(n), jm(n), w) * al(jc(n) - 63, w, 0, i, j) for w in range(19)) if i < 7 and j < 7 else 0)
def job(n: Nat) -> Nat:
    @table(3, 10, 10)
    def L(e: Nat, j: Nat, i: Nat) -> Real:
        return phi(n, e, i, j) if e < 2 else jl(n, i, j)
    @table(3, 61, 10)
    def U(e: Nat, i: Nat, j: Nat) -> Real:
        return sum(L(e, j, a) * cp(i, a) for a in range(10))
    def W(e: Nat, i: Nat, j: Nat) -> Real:
        return sum(U(e, i, b) * cp(j, b) for b in range(10))
    return sum((0 if abs(W(2, i, j) - qn(jc(n), i, j, W(0, i, j), W(1, j, i)) - jmid(n)) <= jrad(n) else 1) for i in range(61) for j in range(61))
# Fact j1
assert all(job(n) == 0 for n in range(nJ()))
# Fact j2
assert all(pw(g, w) < 19 and all(pw(g, w) != pw(g, x) or w == x for x in range(19)) for g in range(6) for w in range(19))
# Fact j3
assert all(al(c - 63, w, k, i, j) == al(pc(k, c) - 63, pw(k, w), 0, i, j) and al(c - 63, w, k, i, j) == al(pc(k + 3, c) - 63, pw(k + 3, w), 0, j, i) for c in range(66) for k in range(3) for w in range(19) for i in range(7) for j in range(7))
# Fact j4
assert all(Nd(c, k, x, z, i, j) == Nd(pc(k, c), 0, x, z, i, j) and Nd(c, k, x, z, i, j) == Nd(pc(k + 3, c), 0, (3 - x) % 3, (3 - z) % 3, j, i) for c in range(66) for k in range(3) for x in range(3) for z in range(3) for i in range(13) for j in range(13))
# Fact j5
assert all(ji(t, m, k) // 2 < nJ() and jc(ji(t, m, k) // 2) == pc(k + 3 * (ji(t, m, k) % 2), cl(t, m)) and all(ub(jc(ji(t, m, k) // 2), jm(ji(t, m, k) // 2), pw(k + 3 * (ji(t, m, k) % 2), w)) == ub(cl(t, m), m, w) for w in range(19)) for t in range(3) for m in range(262144) for k in range(3))
def FF(t: Nat, m: Nat, k: Nat, e: Nat, i: Nat, j: Nat) -> Real:
    return phi(ji(t, m, k) // 2, (e + ji(t, m, k) % 2) % 2, i, j)
@table(3, 2, 2, 262144)
def key(k: Nat, e: Nat, t: Nat, m: Nat) -> Nat:
    return sum(2 ** i * bo(t, m, es(k, e, i)) for i in range(14))
# Fact j6
assert all(FF(t, m, k, 0, 0, j) + FF(t, m, (k + 1) % 3, 1, 0, j) == 0 and sum(FF(t, m, k, 0, i, j) for i in range(10)) == Jt(key(k, 0, min(t, 1), m), j) and sum(FF(t, m, (k + 1) % 3, 1, i, j) for i in range(10)) == -Jt(key(k, 1, min(t, 1), m), j) for t in range(3) for m in range(262144) for k in range(3) for j in range(10))

# The lattice gas that is left.
def jb(n: Nat) -> Real:
    return jmid(n // 2) - 2 * jrad(n // 2) - 1e-9
def bb(t: Nat, m: Nat) -> Real:
    return min(jb(ji(t, m, 0)), min(jb(ji(t, m, 1)), jb(ji(t, m, 2)))) + sum((bo(t, m, w) * ka(t, w) if 0 < t and 6 <= w and w < 18 else 0) for w in range(19)) - par(0)
def TT(t: Nat, m: Nat) -> Real:
    return sum(tau(key(k, 0, t, m)) - tau(key(k, 1, t, m)) for k in range(3))
W0 = 2 / sqrt(pi) * (pi * 32 / (10.85 * sqrt(3) * 16.275))
# Fact t1
assert all(0 <= TT(0, m) + par(1) and 0 <= bb(2, m) and all(0 <= (real(t) + 1) * bb(t, m) + TT(1, m) + par(1) and par(3) <= bb(t, m) + W0 for t in range(3)) for m in range(262144))
# Fact t2
assert all(abs(tau(key(k, 0, t, m))) <= 100 for m in range(262144) for k in range(3) for t in range(2))
LB = par(0) - 3 * (par(1) + par(2) / 2) - W0 / 2 - 2 / sqrt(pi) / 64 - 1e-7
# Fact fin
assert -0.1303582 <= show(LB)
```

The certificate's arrays, by value or by size: wo: 289; wr = [161, 145, 128, 127, 143, 160, 111, 126, 129, 159, 162, 177, 110, 112, 142, 146, 176, 178, 144]; pw: 6 × 19; pc: 6 × 66; bt: 13 × 13 × 13; lg: 13 × 13; le: 13 × 13; nG = 46; nB = 132; fd: 3 × 15 × 5 × 5; vd: 66 × 3 × 15 × 2 × 6 × 6; sc: 66; Th: 19 × 3 × 2 × 2; Ev: 19 × 3 × 2 × 2; Dd: 19 × 45 × 45; Gd: 289 × 46 × 46; Pd: 19 × 45 × 45; Eb: 4 × 45 × 46; lf: 15; al: 3 × 19 × 3 × 7 × 7; ka: 3 × 19; Nl: 66 × 3 × 3 × 13 × 13; sub: 66; nd: 28928 × 11; lo: 28928 × 4; hi: 28928 × 4; wd: 28928 × 6; root: 3 × 3 × 145 × 3 × 3 × 2 × 2; nN = 28928; nJ = 132768; jmid: 132768; jrad: 132768; code: 44256 × 224; bas: 17 × 6 × 10 × 10 × 224; avg0: 17 × 6 × 10 × 10; grp: 44256; Jl: 16384 × 10; Jt: 16384 × 10; es: 3 × 2 × 14; jc: 132768; jm: 132768; gk = [[0, 2, 4], [4, 0, 2], [2, 4, 0], [1, 5, 3], [3, 1, 5], [5, 3, 1]]; cg: 3 × 262144; tau: 16384; par = [0.21017008760661673, 0.010196871766674241, 0.07124154127031634, 0.21652652171218847]; cr: 33 × 33; ci: 33 × 33.

The calls to `show` printed:

```text
[-0.1229636687454407630767595 +/- 3.12e-26]
[-0.1303581909511080817098640 +/- 3.89e-26]
```

## Proof

Comments that start with `-->` or `/->` are Lean's own output: what is new in the first goal and its hypotheses before the next tactic, apart from very long entries. In them, … is a subterm that hasn't changed since that goal or hypothesis was last shown.

```lean
/-
Both bounds write 1/r as an integral of Gaussians exp(-t²r²).

Upper bound (namespace Sl). A Slater determinant of translates of one compactly supported C¹ orbital, with the spin
alternating from row to row. Orbitals of equal spin are exactly orthogonal. It is mollified, and exchange is dropped.

Lower bound (namespace Lo). The Gaussians with t < 1/32 are positive definite. For the rest, add to the energy density
a divergence that integrates to zero (NF), and bound the result at every configuration of the electrons (point).
The plane is cut into hexagonal cells, and the vector field on an electron depends on which cells the others occupy, and
on where they are in them. The pointwise bound is a sum of a one-electron inequality (one), a two-electron inequality
(two), a positive definite lattice kernel (gpsd, mean) and a telescoping inequality over occupation patterns (tele).
-/

structure FU : Prop where
  f0 :   (∀ «a» : ℕ, «a» < (33 : ℕ) → (∀ «b» : ℕ, «b» < (33 : ℕ) → (((Numerics.«cr» ((32 : ℕ) - «a») ((32 : ℕ) - «b»)) = (Numerics.«cr» «a» «b»)) ∧ ((Numerics.«ci» ((32 : ℕ) - «a») ((32 : ℕ) - «b»)) = (-(Numerics.«ci» «a» «b»))))))
  f1 :   (∀ «b» : ℕ, «b» < (33 : ℕ) → (∀ … (the rest restates the numerics in Lean)

structure FL : Prop where
  w1 :   (∀ «w» : ℕ, «w» < (19 : ℕ) → (((Numerics.«wr» «w») < (289 : ℕ)) ∧ ((Numerics.«wo» (Numerics.«wr» «w»)) = «w»)))
  w2 :   (∀ «r» : ℕ, «r» < (289 : ℕ) → ((((Numerics.«wo» «r») = (19 : ℕ)) ∨ (((Numerics.«wo» «r») < (19 : ℕ)) ∧ ((Numerics.«wr» (Numerics.«wo» «r»)) = … (the rest restates the numerics in Lean)
attribute [irreducible] Numerics.Nd Numerics.phi Numerics.ji

section
open MeasureTheory Real Set Filter Topology Pointwise
noncomputable section
def ga (t : ℝ) (x : Space) : ℝ := exp (-t^2 * ‖x‖^2)
lemma nsq (x : Space) : ‖x‖^2 = x 0^2 + x 1^2 := by simp [EuclideanSpace.norm_sq_eq]
lemma ga_pos (t x) : 0 < ga t x := exp_pos _
lemma ga_le (t x) : ga t x ≤ 1 := by
  rw [ga, exp_le_one_iff, neg_mul, neg_nonpos]; positivity
@[simp] lemma ga_abs (t x) : |ga t x| = ga t x := abs_of_pos (ga_pos _ _)
@[simp] lemma ga_zero (t) : ga t 0 = 1 := by simp [ga]
lemma ga_comm (t x y) : ga t (x - y) = ga t (y - x) := by simp [ga, norm_sub_rev]
@[fun_prop] lemma ga_cont : Continuous fun p : ℝ × Space => ga p.1 p.2 := by unfold ga; /-> ⊢ Continuous fun p => rexp (-p.1 ^ 2 * ‖p.2‖ ^ 2) -/ fun_prop
@[fun_prop] lemma ga_meas : Measurable fun p : ℝ × Space => ga p.1 p.2 := ga_cont.measurable
lemma ga_int {t} (h : 0 < t) : ∫ x, ga t x = π / t^2 := by
  unfold ga; rw [GaussianFourier.integral_rexp_neg_mul_sq_norm (by positivity)]; simp
lemma ga_ible {t} (h : 0 < t) : Integrable (ga t) :=
  .of_integral_ne_zero (by rw [ga_int h]; positivity)
lemma s2t (t : ℝ) : (√2 * t)^2 = 2 * t^2 := by simp [mul_pow]
lemma ga_conv {t} (h : 0 < t) (x y) :
    ∫ z, ga (√2*t) (z - x) * ga (√2*t) (z - y) = π / (2*t)^2 * ga t (x - y) := by
  rw [← ga_int (by positivity), ← integral_sub_right_eq_self (ga (2*t)) ((2⁻¹:ℝ) • (x+y)), ← integral_mul_const]
  --> ⊢ … = ∫ (a : Space), ga (2 * t) (a - 2⁻¹ • (x + y)) * ga t (x - y) ∂volume
  congr 1; ext z; simp only [ga, ← exp_add, nsq, s2t]; simp; /-> z : Space  ⊢ -(2 * t ^ 2 * ((z.ofLp 0 - x.ofLp 0) ^ 2 + (z.ofLp 1 - x.ofLp 1) ^ 2)) + -(2 * t ^ 2 * ((z.ofLp 0 - y.ofLp 0) ^ 2 + (z.ofLp 1 - y.ofLp 1) ^ 2)) = -((2 * t) ^ 2 * ((z.ofLp 0 - (2⁻¹ * x.ofLp 0 + 2⁻¹ * y.ofLp 0)) ^ 2 + (z.ofLp 1 - (2⁻¹ * x.ofLp 1 + 2⁻¹ * y.ofLp 1)) ^ 2)) + -(t ^ 2 * ((x.ofLp 0 - y.ofLp 0) ^ 2 + (x.ofLp 1 - y.ofLp 1) ^ 2)) -/ ring
lemma ga_inv (x : Space) : 1 / ‖x‖ = 2 / √π * ∫ t in Ioi 0, ga t x := by
  have := integral_gaussian_Ioi (‖x‖^2)
  simp only [ga, neg_mul, mul_neg, mul_comm _ (‖x‖^2)] at *
  rw [this, sqrt_div pi_pos.le, sqrt_sq (norm_nonneg _)]; field_simp
lemma ga_iblet {x : Space} (h : x ≠ 0) : Integrable fun t => ga t x := by
  simpa [ga, mul_comm] using integrable_exp_neg_mul_sq (b := ‖x‖^2) (by positivity)
lemma bdd_ible {α} [MeasurableSpace α] {μ : Measure α} [IsFiniteMeasure μ] {f : α → ℝ} (C)
    (h : ∀ x, |f x| ≤ C) (m : Measurable f := by fun_prop) : Integrable f μ :=
  .of_bound m.aestronglyMeasurable C (.of_forall h)
def pt (t : ℝ) (μ : Measure Space) (x : Space) : ℝ := ∫ y, ga t (x - y) ∂μ
def en (t : ℝ) (μ ν : Measure Space) : ℝ := ∫ x, pt t ν x ∂μ
lemma pt_nn (t μ x) : 0 ≤ pt t μ x := integral_nonneg fun _ => (ga_pos _ _).le
@[simp] lemma pt_abs (t μ x) : |pt t μ x| = pt t μ x := abs_of_nonneg (pt_nn ..)
lemma en_nn (t μ ν) : 0 ≤ en t μ ν := integral_nonneg fun _ => pt_nn ..
section
variable (μ ν : Measure Space) [IsFiniteMeasure μ] [IsFiniteMeasure ν] {t : ℝ}
lemma pt_le (t x) : pt t μ x ≤ μ.real univ := by
  rw [← pt_abs, ← one_mul (μ.real _)]
  --> ⊢ |pt t μ x| ≤ 1 * μ.real univ
  exact norm_integral_le_of_norm_le_const (f := fun y => ga t (x-y)) (by simp [ga_le])
@[fun_prop] lemma pt_cont : Continuous fun p : ℝ × Space => pt p.1 μ p.2 :=
  continuous_of_dominated (bound := fun _ => 1) (fun _ => Continuous.aestronglyMeasurable (by fun_prop)) (by simp [ga_le]) (by simp) (.of_forall (by fun_prop))
@[fun_prop] lemma pt_meas : Measurable fun p : ℝ × Space => pt p.1 μ p.2 := (pt_cont μ).measurable
@[fun_prop] lemma en_cont : Continuous fun t => en t μ ν :=
  continuous_of_dominated (bound := fun _ => ν.real univ) (fun _ => Continuous.aestronglyMeasurable (by fun_prop)) (by simp [pt_le]) (by simp) (.of_forall (by fun_prop))
lemma ga_prod (h : 0 < t) : Integrable (fun p : Space × Space => ga t (p.1 - p.2)) (volume.prod μ) := by
  rw [integrable_prod_iff' (Continuous.aestronglyMeasurable (by fun_prop))]
  --> ⊢ (∀ᵐ (y : Space) ∂μ, Integrable (fun x => ga t ((x, y).1 - (x, y).2)) volume) ∧ Integrable (fun y => ∫ (x : Space), ‖ga t ((x, y).1 - (x, y).2)‖) μ
  simp [(ga_ible h).comp_sub_right, integral_sub_right_eq_self]
lemma pt_ible (h : 0 < t) : Integrable (pt t μ) := (ga_prod μ h).integral_prod_left
lemma pt_swap (h : 0 < t) (f : Space → ℝ) (hf : Continuous f) (C) (hC : ∀ x, |f x| ≤ C) :
    ∫ z, pt t μ z * f z = ∫ y, (∫ z, f z * ga t (z - y)) ∂μ := by
  simp only [pt, ← integral_mul_const, mul_comm (f _)]
  --> ⊢ ∫ (z : Space), ∫ (a : Space), ga t (z - a) * f z ∂μ = ∫ (y : Space), ∫ (z : Space), ga t (z - y) * f z ∂μ
  exact integral_integral_swap ((ga_prod μ h).mul_bdd (Continuous.aestronglyMeasurable (by fun_prop)) (.of_forall fun p => hC p.1))
lemma pt_int (h : 0 < t) : ∫ z, pt t μ z = μ.real univ * (π / t^2) := by
  simpa [integral_sub_right_eq_self, ga_int h] using pt_swap μ h (fun _ => 1) (by fun_prop) 1 (by simp)
lemma pt_pt (h : 0 < t) : ∫ z, pt (√2*t) μ z * pt (√2*t) ν z = π / (2*t)^2 * en t μ ν := by
  rw [pt_swap μ (by positivity) _ (by fun_prop) (ν.real univ) (by simp [pt_le]), en, ← integral_const_mul]
  --> ⊢ ∫ (y : Space), ∫ (z : Space), pt (√2 * t) ν z * ga (√2 * t) (z - y) ∂μ = ∫ (a : Space), π / (2 * t) ^ 2 * pt t ν a ∂μ
  congr 1; ext x
  --> x : Space  ⊢ ∫ (z : Space), pt (√2 * t) ν z * ga (√2 * t) (z - x) = π / (2 * t) ^ 2 * pt t ν x
  rw [pt_swap ν (by positivity) _ (by fun_prop) 1 (by simp [ga_le])]
  --> ⊢ ∫ (y : Space), ∫ (z : Space), ga (√2 * t) (z - x) * ga (√2 * t) (z - y) ∂ν = π / (2 * t) ^ 2 * pt t ν x
  simp only [ga_conv h, integral_const_mul, pt, ga_comm t x]
lemma pt_sq (h : 0 < t) : ∫ z, (pt (√2*t) μ z - pt (√2*t) ν z)^2 = π / (2*t)^2 * (en t μ μ - 2 * en t μ ν + en t ν ν) := by
  have I (μ ν : Measure Space) [IsFiniteMeasure μ] [IsFiniteMeasure ν] : Integrable fun z => pt (√2*t) μ z * pt (√2*t) ν z :=
    (pt_ible μ (by positivity)).mul_bdd (c := ν.real univ) (Continuous.aestronglyMeasurable (by fun_prop)) (by simp [pt_le])
  simp only [show ∀ a b : ℝ, (a-b)^2 = a*a - 2*(a*b) + b*b by intros; /-> ⊢ (a✝ - b✝) ^ 2 = a✝ * a✝ - 2 * (a✝ * b✝) + b✝ * b✝ -/ ring]
  --> ⊢ ∫ (z : Space), pt (√2 * t) μ z * pt (√2 * t) μ z - 2 * (pt (√2 * t) μ z * pt (√2 * t) ν z) + pt (√2 * t) ν z * pt (√2 * t) ν z = …
  rw [integral_add (by exact (I _ _).sub ((I _ _).const_mul 2)) (I _ _), integral_sub (I _ _) ((I _ _).const_mul 2), integral_const_mul]
  --> ⊢ ((∫ (a : Space), pt (√2 * t) μ a * pt (√2 * t) μ a) - 2 * ∫ (a : Space), pt (√2 * t) μ a * pt (√2 * t) ν a) + ∫ (a : Space), pt (√2 * t) ν a * pt (√2 * t) ν a = …
  simp only [pt_pt _ _ h]; /-> ⊢ π / (2 * t) ^ 2 * en t μ μ - 2 * (π / (2 * t) ^ 2 * en t μ ν) + π / (2 * t) ^ 2 * en t ν ν = … -/ ring
lemma en_psd (h : 0 < t) : 0 ≤ en t μ μ - 2 * en t μ ν + en t ν ν :=
  nonneg_of_mul_nonneg_right (pt_sq μ ν h ▸ integral_nonneg fun _ => sq_nonneg _) (by positivity)
end
lemma en_le {t C} (μ ν : Measure Space) [IsFiniteMeasure μ] (h : ∀ x, pt t ν x ≤ C) : en t μ ν ≤ C * μ.real univ :=
  (le_abs_self _).trans (norm_integral_le_of_norm_le_const (f := pt t ν) (by simp [h]))
lemma q3 : √3 ^ 2 = 3 := by simp
lemma s3 : 1.732 < √3 ∧ √3 < 1.733 := by constructor <;> nlinarith [q3, sqrt_nonneg 3]
def Em (s : Fin 2 → ℝ) : Space := ∑ k, s k • edge k
def Ei (x : Space) : Fin 2 → ℝ := ![x 0 / (10.85 * √3) - x 1 / 32.55, x 1 / 16.275]
def rho : ℝ := (10.85 * √3 * 16.275)⁻¹
lemma rho_pos : 0 < rho := by unfold rho; /-> ⊢ 0 < (10.85 * √3 * 16.275)⁻¹ -/ positivity
lemma Em0 (s) : Em s 0 = (s 0 + s 1 / 2) * (10.85 * √3) := by simp [Em, edge]; /-> ⊢ s 0 * (10.85 * √3) + s 1 * (5.425 * √3) = (s 0 + s 1 / 2) * (10.85 * √3) -/ ring
lemma Em1 (s) : Em s 1 = s 1 * 16.275 := by simp [Em, edge]
@[simp] lemma Ei_Em (s) : Ei (Em s) = s := by
  ext k; fin_cases k <;> simp [Ei, Em0, Em1] <;> field_simp; /-> ⊢ (s 0 * 2 + s 1) * 32.55 - s 1 * 2 * 16.275 = s 0 * 2 * 32.55 -/ ring
lemma Ei_sub (x y) : Ei (x - y) = Ei x - Ei y := by ext k; /-> k : Fin 2  ⊢ Ei (x - y) k = (Ei x - Ei y) k -/ fin_cases k <;> simp [Ei] <;> ring
lemma co_le (x : Space) (k) : |x k| ≤ ‖x‖ := PiLp.norm_apply_le x k
lemma Ei_le (x k) : |Ei x k| ≤ ‖x‖ := by
  have a (k) (c : ℝ) (h : 2 ≤ c) : |x k / c| ≤ ‖x‖ / 2 := by
    rw [abs_div]; gcongr; /-> ⊢ |x.ofLp k| ≤ ‖x‖ -/ exacts [co_le x k, h.trans (le_abs_self _)]
  fin_cases k <;> simp [Ei]
  --> ⊢ |x.ofLp 0 / (10.85 * √3) - x.ofLp 1 / 32.55| ≤ ‖x‖
  · linarith [a 0 (10.85*√3) (by linarith [s3.1]), a 1 32.55 (by norm_num), abs_sub (x 0 / (10.85 * √3)) (x 1 / 32.55)]
  --> ⊢ |x.ofLp 1 / 16.275| ≤ ‖x‖
  · linarith [a 1 16.275 (by norm_num), norm_nonneg x]
@[fun_prop] lemma Em_cont : Continuous Em := by unfold Em; /-> ⊢ Continuous fun s => ∑ k, s k • edge k -/ fun_prop
@[fun_prop] lemma Ei_cont : Continuous Ei := by unfold Ei; /-> ⊢ Continuous fun x => ![x.ofLp 0 / (10.85 * √3) - x.ofLp 1 / 32.55, x.ofLp 1 / 16.275] -/ fun_prop
lemma Em_int (f : Space → ℝ) (hf : Measurable f) : ∫ s, f (Em s) = rho * ∫ x, f x := by
  let M : Matrix (Fin 2) (Fin 2) ℝ := !![10.85*√3, 5.425*√3; 0, 16.275]
  have d : M.det = rho⁻¹ := by simp [M, rho]
  have e (s) : Em s = WithLp.toLp 2 (Matrix.toLin' M s) := by
    ext k; /-> k : Fin 2  ⊢ (Em s).ofLp k = (WithLp.toLp 2 ((Matrix.toLin' M) s)).ofLp k -/ fin_cases k <;> simp [Em0, Em1, M, Matrix.vecHead, Matrix.vecTail] <;> ring
  rw [← (PiLp.volume_preserving_toLp (Fin 2)).integral_comp (MeasurableEquiv.toLp 2 _).measurableEmbedding]
  --> ⊢ ∫ (s : Fin 2 → ℝ), f (Em s) = rho * ∫ (x : Fin 2 → ℝ), f (WithLp.toLp 2 x) ∂volume
  simp only [e]
  --> ⊢ ∫ (s : Fin 2 → ℝ), f (WithLp.toLp 2 ((Matrix.toLin' M) s)) = …
  rw [← integral_map (f := fun s => f (WithLp.toLp 2 s)) (LinearMap.continuous_on_pi _).aemeasurable (Measurable.aestronglyMeasurable (by fun_prop)),
    map_matrix_volume_pi_eq_smul_volume_pi (by simp [d, rho_pos.ne'])]
  --> ⊢ ∫ (y : (i : Fin 2) → (fun x => ℝ) i), f (WithLp.toLp 2 y) ∂ENNReal.ofReal |M.det⁻¹| • volume = …
  simp [d, abs_of_pos rho_pos, rho_pos.le]
abbrev box (n : ℕ) : Set (Fin 2 → ℝ) := Icc 0 fun _ => n
instance (n) : IsFiniteMeasure (volume.restrict (box n)) := isFiniteMeasure_restrict.2 isCompact_Icc.measure_ne_top
@[simp] lemma box_vol (n) : volume.real (box n) = n^2 := by simp [Measure.real, volume_Icc_pi]
def bg (n : ℕ) : Measure Space := (volume.restrict (box n)).map Em
instance (n) : IsFiniteMeasure (bg n) := by unfold bg; /-> ⊢ IsFiniteMeasure (Measure.map Em (volume.restrict (box n))) -/ infer_instance
lemma bg_int (n) (f : Space → ℝ) (hf : Measurable f) : ∫ x, f x ∂bg n = ∫ s in box n, f (Em s) :=
  integral_map Em_cont.aemeasurable hf.aestronglyMeasurable
@[simp] lemma bg_vol (n) : (bg n).real univ = n^2 := by simpa using bg_int n (fun _ => 1) (by fun_prop)
lemma box_ms (n x) : MeasurableSet {y | Ei (x - y) ∈ box n} := measurableSet_Icc.preimage (by fun_prop)
lemma pt_bg (t n x) : pt t (bg n) x = rho * ∫ y in {y | Ei (x - y) ∈ box n}, ga t y := by
  rw [← integral_indicator (box_ms n x), ← integral_sub_left_eq_self _ _ x, ← Em_int, pt, bg_int _ _ (by fun_prop), ← integral_indicator measurableSet_Icc]
  --> ⊢ ∫ (x_1 : Fin 2 → ℝ), (Icc 0 fun x => ↑n).indicator (fun s => ga t (x - Em s)) x_1 = ∫ (s : Fin 2 → ℝ), {y | Ei (x - y) ∈ box n}.indicator (ga t) (x - Em s)
  · congr 1; ext s; /-> s : Fin 2 → ℝ  ⊢ (Icc 0 fun x => ↑n).indicator (fun s => ga t (x - Em s)) s = … -/ by_cases h : s ∈ box n <;> simp [-mem_Icc, h]
  --> ⊢ Measurable fun x_1 => {y | Ei (x - y) ∈ box n}.indicator (ga t) (x - x_1)
  · exact (Measurable.indicator (by fun_prop) (box_ms n x)).comp (by fun_prop)
lemma bg_le {t} (h : 0 < t) (n x) : pt t (bg n) x ≤ rho * π / t^2 := by
  rw [pt_bg, mul_div_assoc, ← ga_int h]
  --> ⊢ rho * ∫ (y : Space) in {y | Ei (x - y) ∈ box n}, ga t y ≤ rho * ∫ (x : Space), ga t x
  exact mul_le_mul_of_nonneg_left (setIntegral_le_integral (ga_ible h) (.of_forall fun _ => (ga_pos _ _).le)) rho_pos.le
lemma bg_lim {t} (h : 0 < t) (s : Fin 2 → ℝ) (hs : ∀ k, s k ∈ Ioo 0 1) (x : ℕ → Space) (D)
    (hx : ∀ n, ‖x n - Em ((n:ℝ) • s)‖ ≤ D) : Tendsto (fun n => pt t (bg n) (x n)) atTop (𝓝 (rho * π / t^2)) := by
  simp only [pt_bg, mul_div_assoc, ← ga_int h, ← integral_indicator (box_ms _ _)]
  --> ⊢ Tendsto (fun n => rho * ∫ (x_1 : Space), {y | Ei (x n - y) ∈ box n}.indicator (ga t) x_1 ∂volume) atTop (𝓝 (rho * ∫ (y : Space), ga t y))
  refine .const_mul _ (tendsto_integral_of_dominated_convergence _ (fun n => (ga_ible h).1.indicator (box_ms _ _)) (ga_ible h).norm
    (fun n => .of_forall fun y => norm_indicator_le_norm_self _ _) (.of_forall fun y => tendsto_nhds_of_eventually_eq ?_))
  --> y : Space  ⊢ ∀ᶠ (x' : ℕ) in atTop, {y | Ei (x x' - y) ∈ box x'}.indicator (ga t) y = ga t y
  have e (c : ℝ) (hc : 0 < c) := (tendsto_natCast_atTop_atTop.atTop_mul_const hc).eventually_ge_atTop (D + ‖y‖)
  --> e : ∀ (c : ℝ), 0 < c → ∀ᶠ (x : ℕ) in atTop, D + ‖y‖ ≤ ↑x * c
  filter_upwards [eventually_all.2 fun k => (e _ (hs k).1).and (e _ (sub_pos.2 (hs k).2))] with n hn
  --> n : ℕ;  hn : ∀ (i : Fin 2), D + ‖y‖ ≤ ↑n * s i ∧ D + ‖y‖ ≤ ↑n * (1 - s i)
  --> ⊢ {y | Ei (x n - y) ∈ box n}.indicator (ga t) y = ga t y
  apply indicator_of_mem
  --> ⊢ y ∈ {y | Ei (x n - y) ∈ box n}
  constructor <;> intro k <;>
  · have a := abs_le.1 ((Ei_le _ k).trans (hx n)); have b := abs_le.1 (Ei_le y k)
    simp [Ei_sub] at a ⊢; linarith [(hn k).1, (hn k).2, a.1, a.2, b.1, b.2]
lemma bg_avg {t} (h : 0 < t) (f : (Fin 2 → ℝ) → Space) (m : Measurable f) (D) (hf : ∀ s, ‖f s - Em s‖ ≤ D) :
    Tendsto (fun n : ℕ => (∫ s in box n, pt t (bg n) (f s)) / n^2) atTop (𝓝 (rho * π / t^2)) := by
  have := tendsto_integral_of_dominated_convergence (μ := volume.restrict (box 1)) (F := fun n s => pt t (bg n) (f ((n:ℝ) • s)))
    (f := fun _ => rho * π / t^2) (fun _ => rho * π / t^2) (fun n => Measurable.aestronglyMeasurable (by fun_prop)) (integrable_const _) (by simp [bg_le h]) (by
      --> ⊢ ∀ᵐ (a : Fin 2 → ℝ) ∂volume.restrict (box 1), Tendsto (fun n => pt t (bg n) (f (↑n • a))) atTop (𝓝 (rho * π / t ^ 2))
      rw [volume_pi, ← Measure.restrict_congr_set Measure.univ_pi_Ioo_ae_eq_Icc]
      --> ⊢ ∀ᵐ (a : Fin 2 → ℝ) ∂(Measure.pi fun x => volume).restrict (univ.pi fun i => Ioo (0 i) ↑1), …
      exact ae_restrict_of_forall_mem (.univ_pi fun _ => measurableSet_Ioo) fun s hs => bg_lim h s (fun k => by simpa using hs k trivial) _ D fun _ => hf _)
  --> this : Tendsto (fun n => ∫ (a : Fin 2 → ℝ) in box 1, pt t (bg n) (f (↑n • a))) atTop (𝓝 (∫ (a : Fin 2 → ℝ) in box 1, rho * π / t ^ 2))
  rw [setIntegral_const, box_vol, Nat.cast_one, one_pow, one_smul] at this
  --> this : Tendsto (fun n => ∫ (a : Fin 2 → ℝ) in box 1, pt t (bg n) (f (↑n • a))) atTop (𝓝 (rho * π / t ^ 2))
  refine this.congr' ((eventually_gt_atTop 0).mono fun n hn => ?_)
  --> n : ℕ;  hn : 0 < n  ⊢ ∫ (a : Fin 2 → ℝ) in box 1, pt t (bg n) (f (↑n • a)) = … n
  have p : (0:ℝ) < n := by positivity
  have : (n:ℝ) • box 1 = box n := by
    ext s; rw [mem_smul_set_iff_inv_smul_mem₀ p.ne']; /-> s : Fin 2 → ℝ  ⊢ (↑n)⁻¹ • s ∈ box 1 ↔ s ∈ box n -/ simp [Pi.le_def, hn, inv_mul_le_iff₀ p]
  dsimp only
  --> ⊢ ∫ (a : Fin 2 → ℝ) in box 1, pt t (bg n) (f (↑n • a)) = (∫ (s : Fin 2 → ℝ) in box n, pt t (bg n) (f s)) / ↑n ^ 2
  rw [Measure.setIntegral_comp_smul_of_pos _ (fun s => pt t (bg n) (f s)) _ p, this]; /-> ⊢ (↑n ^ Module.finrank ℝ (Fin 2 → ℝ))⁻¹ • ∫ (x : Fin 2 → ℝ) in box n, pt t (bg n) (f x) ∂volume = … -/ simp [div_eq_inv_mul]
lemma bb_lim {t} (h : 0 < t) : Tendsto (fun n : ℕ => en t (bg n) (bg n) / n^2) atTop (𝓝 (rho * π / t^2)) :=
  (bg_avg h Em (by fun_prop) 0 (by simp)).congr fun n => by rw [en, bg_int _ _ (by fun_prop)]
lemma two_bd {x A B t : ℝ} (h : 0 < t) (a : x ≤ A) (b : x ≤ B / t^2) : x ≤ (A + B) * (1 + t^2)⁻¹ := by
  rw [le_div_iff₀ (by positivity)] at b; rw [le_mul_inv_iff₀ (by positivity)]; /-> b : x * t ^ 2 ≤ B  ⊢ x * (1 + t ^ 2) ≤ A + B -/ linarith
lemma lor (C : ℝ) (s) : IntegrableOn (fun t : ℝ => C * (1 + t^2)⁻¹) s := (integrable_inv_one_add_sq.const_mul C).integrableOn
lemma aeI {a : ℝ} {p : ℝ → Prop} (h : ∀ t, a < t → p t) : ∀ᵐ t ∂volume.restrict (Ioi a), p t := ae_restrict_of_forall_mem measurableSet_Ioi h
lemma t_prod {α} [MeasurableSpace α] (μ : Measure α) [SFinite μ] (f : ℝ → α → ℝ) (A B) (m : Measurable fun p : ℝ × α => f p.1 p.2)
    (h : ∀ t, 0 < t → Integrable (f t) μ ∧ ∫ x, |f t x| ∂μ ≤ A ∧ ∫ x, |f t x| ∂μ ≤ B / t^2) :
    Integrable (fun p : ℝ × α => f p.1 p.2) ((volume.restrict (Ioi 0)).prod μ) := by
  rw [integrable_prod_iff m.aestronglyMeasurable]
  --> ⊢ (∀ᵐ (x : ℝ) ∂volume.restrict (Ioi 0), Integrable (fun y => f (x, y).1 (x, y).2) μ) ∧ Integrable (fun x => ∫ (y : α), ‖f (x, y).1 (x, y).2‖ ∂μ) (volume.restrict (Ioi 0))
  refine ⟨aeI fun t ht => (h t ht).1, (lor (A+B) _).mono' m.aestronglyMeasurable.norm.integral_prod_right' (aeI fun t ht => ?_)⟩
  --> t : ℝ;  ht : 0 < t  ⊢ ‖∫ (y : α), ‖f (t, y).1 (t, y).2‖ ∂μ‖ ≤ (A + B) * (1 + t ^ 2)⁻¹
  rw [norm_of_nonneg (by positivity)]; /-> ⊢ ∫ (y : α), ‖f (t, y).1 (t, y).2‖ ∂μ ≤ (A + B) * (1 + t ^ 2)⁻¹ -/ exact two_bd ht (h t ht).2.1 (h t ht).2.2
lemma bg_p1 (n x) : Integrable (fun p : ℝ × Space => ga p.1 (x - p.2)) ((volume.restrict (Ioi 0)).prod (bg n)) :=
  t_prod _ (fun t y => ga t (x - y)) ((bg n).real univ) (rho*π) (by fun_prop) fun t h => by
    --> ⊢ Integrable (fun y => ga t (x - y)) (bg n) ∧ ∫ (x_1 : Space), |ga t (x - x_1)| ∂bg n ≤ (bg n).real univ ∧ ∫ (x_1 : Space), |ga t (x - x_1)| ∂bg n ≤ rho * π / t ^ 2
    simp only [ga_abs]; /-> ⊢ … ∧ ∫ (y : Space), ga t (x - y) ∂bg n ≤ (bg n).real univ ∧ ∫ (y : Space), ga t (x - y) ∂bg n ≤ rho * π / t ^ 2 -/ exact ⟨bdd_ible 1 (by simp [ga_le]), pt_le _ t x, bg_le h n x⟩
lemma bg_p2 (n) (μ : Measure Space) [IsFiniteMeasure μ] : Integrable (fun p : ℝ × Space => pt p.1 (bg n) p.2) ((volume.restrict (Ioi 0)).prod μ) :=
  t_prod _ (fun t y => pt t (bg n) y) ((bg n).real univ * μ.real univ) (rho*π* μ.real univ) (by fun_prop) fun t h => by
    --> ⊢ Integrable (fun y => pt t (bg n) y) μ ∧ ∫ (x : Space), |pt t (bg n) x| ∂μ ≤ (bg n).real univ * μ.real univ ∧ ∫ (x : Space), |pt t (bg n) x| ∂μ ≤ rho * π * μ.real univ / t ^ 2
    simp only [pt_abs]; /-> ⊢ … ∧ ∫ (y : Space), pt t (bg n) y ∂μ ≤ (bg n).real univ * μ.real univ ∧ ∫ (y : Space), pt t (bg n) y ∂μ ≤ rho * π * μ.real univ / t ^ 2 -/ exact ⟨bdd_ible ((bg n).real univ) (by simp [-bg_vol, pt_le]), en_le _ _ (pt_le _ t), (en_le _ _ (bg_le h n)).trans_eq (by ring)⟩
lemma back_eq (n x) : background n x = 2 / √π * ∫ t in Ioi 0, pt t (bg n) x := by
  unfold pt; rw [integral_integral_swap (bg_p1 n x), ← integral_const_mul]
  --> ⊢ background n x = ∫ (a : Space), 2 / √π * ∫ (x_1 : ℝ) in Ioi 0, ga x_1 (x - a) ∂bg n
  simp only [← ga_inv]; rw [bg_int _ _ (by fun_prop)]; /-> ⊢ background n x = ∫ (s : Fin 2 → ℝ) in box n, 1 / ‖x - Em s‖ -/ rfl
@[fun_prop] lemma back_meas (n) : Measurable (background n) := by
  rw [funext (back_eq n)]; /-> ⊢ Measurable fun x => 2 / √π * ∫ (t : ℝ) in Ioi 0, pt t (bg n) x -/ exact (pt_cont (bg n)).stronglyMeasurable.integral_prod_left'.measurable.const_mul _
lemma bb_eq (n) : ∫ s in box n, background n (Em s) = 2 / √π * ∫ t in Ioi 0, en t (bg n) (bg n) := by
  unfold en; rw [integral_integral_swap (bg_p2 n _), ← integral_const_mul]
  --> ⊢ … = ∫ (a : Space), 2 / √π * ∫ (x : ℝ) in Ioi 0, pt x (bg n) a ∂bg n
  simp only [← back_eq]; /-> ⊢ ∫ (s : Fin 2 → ℝ) in box n, background n (Em s) = ∫ (a : Space), background n a ∂bg n -/ rw [bg_int _ _ (by fun_prop)]
abbrev Conf (N : ℕ) := Fin N → Space
def ct {N} (n : ℕ) (t : ℝ) (x : Conf N) : ℝ :=
  (∑ i, ∑ j ∈ Finset.Iio i, ga t (x i - x j)) - ∑ i, pt t (bg n) (x i) + en t (bg n) (bg n) / 2
lemma half_sum {N} (f : Fin N → Fin N → ℝ) (h : ∀ i j, f i j = f j i) :
    ∑ i, ∑ j ∈ Finset.Iio i, f i j = (∑ i, ∑ j, f i j - ∑ i, f i i) / 2 := …  -- left out, as it's proved elsewhere
lemma ct_int {N} (n) (x : Conf N) (hx : x.Injective) (s) (hs : s ⊆ Ioi (0:ℝ)) : IntegrableOn (fun t => ct n t x) s ∧ ∫ t in s, ct n t x =
    (∑ i, ∑ j ∈ Finset.Iio i, ∫ t in s, ga t (x i - x j)) - (∑ i, ∫ t in s, pt t (bg n) (x i)) + (∫ t in s, en t (bg n) (bg n)) / 2 := by
  have a (i j) (h : j ∈ Finset.Iio i) : IntegrableOn (fun t => ga t (x i - x j)) s := (ga_iblet (sub_ne_zero.2 (hx.ne (Finset.mem_Iio.1 h).ne'))).integrableOn
  have a1 (i) (_ : i ∈ Finset.univ) := integrable_finsetSum _ (a i)
  --> a1 : ∀ i ∈ Finset.univ, Integrable (fun a => ∑ i_1 < i, ga a (x i - x i_1)) (volume.restrict s)
  have b (i) (_ : i ∈ Finset.univ) : IntegrableOn (fun t => pt t (bg n) (x i)) s := .mono_set (bg_p1 n _).integral_prod_left hs
  have c : IntegrableOn (fun t => en t (bg n) (bg n)) s := .mono_set (bg_p2 n _).integral_prod_left hs
  have a2 := integrable_finsetSum _ a1; have b1 := integrable_finsetSum _ b
  --> a2 : Integrable (fun a => ∑ i, ∑ i_1 < i, ga a (x i - x i_1)) (volume.restrict s)
  --> b1 : Integrable (fun a => ∑ i, pt a (bg n) (x i)) (volume.restrict s)
  refine ⟨(a2.sub b1).add (c.div_const 2), ?_⟩
  --> ⊢ ∫ (t : ℝ) in s, ct n t x = ((∑ i, ∑ j < i, ∫ (t : ℝ) in s, ga t (x i - x j)) - ∑ i, ∫ (t : ℝ) in s, pt t (bg n) (x i)) + (∫ (t : ℝ) in s, en t (bg n) (bg n)) / 2
  unfold ct
  --> ⊢ ∫ (t : ℝ) in s, ∑ i, ∑ j < i, ga t (x i - x j) - ∑ i, pt t (bg n) (x i) + en t (bg n) (bg n) / 2 = …
  rw [integral_add (by exact a2.sub b1) (c.div_const 2), integral_sub a2 b1, integral_finsetSum _ a1, integral_finsetSum _ b, integral_div]
  --> ⊢ ((∑ i, ∫ (a : ℝ) in s, ∑ i_1 < i, ga a (x i - x i_1)) - ∑ i, ∫ (a : ℝ) in s, pt a (bg n) (x i)) + (∫ (a : ℝ) in s, en a (bg n) (bg n)) / 2 = …
  simp only [integral_finsetSum _ (a _)]
lemma coul_eq {N} (n) (x : Conf N) (hx : x.Injective) : coulomb n x = 2 / √π * ∫ t in Ioi 0, ct n t x := by
  rw [(ct_int n x hx _ le_rfl).2, coulomb]; erw [bb_eq n]
  --> ⊢ ∑ i, ∑ j < i, 1 / ‖x i - x j‖ - ∑ i, background n (x i) + (2 / √π * ∫ (t : ℝ) in Ioi 0, en t (bg n) (bg n)) / 2 = 2 / √π * (((∑ i, ∑ j < i, ∫ (t : ℝ) in Ioi 0, ga t (x i - x j)) - ∑ i, ∫ (t : ℝ) in Ioi 0, pt t (bg n) (x i)) + (∫ (t : ℝ) in Ioi 0, en t (bg n) (bg n)) / 2)
  simp only [ga_inv, back_eq, ← Finset.mul_sum]; /-> ⊢ ((2 / √π * ∑ i, ∑ i_1 < i, ∫ (t : ℝ) in Ioi 0, ga t (x i - x i_1)) - 2 / √π * …) + (2 / √π * ∫ (t : ℝ) in Ioi 0, en t (bg n) (bg n)) / 2 = 2 / √π * (((∑ i, ∑ j < i, ∫ (t : ℝ) in Ioi 0, ga t (x i - x j)) - ∑ i, ∫ (t : ℝ) in Ioi 0, pt t (bg n) (x i)) + …) -/ ring
lemma ae_inj (N) : ∀ᵐ x : Conf N, x.Injective := by
  refine ae_all_iff.2 fun i => ae_all_iff.2 fun j => ?_
  by_cases h : i = j; · simp [h]
  refine measure_mono_null ?_ (Measure.addHaar_submodule volume (LinearMap.eqLocus (LinearMap.proj i : Conf N →ₗ[ℝ] Space) (LinearMap.proj j)) fun e => ?_)
  · intro x; simp [h]
  · simpa [Ne.symm h] using Submodule.eq_top_iff'.1 e (Pi.single i (EuclideanSpace.single 0 1))
lemma fub {N} (i : Fin (N+1)) (F : Conf (N+1) → ℝ) (h : Integrable F) : ∫ x, F x = ∫ y : Conf N, ∫ x, F (i.insertNth x y) := by
  have m := (volume_preserving_piFinSuccAbove (fun _ => Space) i).symm
  --> m : MeasurePreserving (⇑(MeasurableEquiv.piFinSuccAbove (fun x => Space) i).symm) volume volume
  rw [← m.integral_comp']
  --> ⊢ ∫ (x : Space × (Fin N → Space)), F ((MeasurableEquiv.piFinSuccAbove (fun x => Space) i).symm x) ∂volume = …
  exact integral_prod_symm _ (m.integrable_comp_of_integrable h)
lemma cc_ible {N} {φ f : Conf N → ℝ} (c : Continuous φ) (k : HasCompactSupport φ) (h : Continuous f := by fun_prop) : Integrable fun x => f x * φ x :=
  (h.mul c).integrable_of_hasCompactSupport k.mul_left
lemma ct_prod {N} (n) {φ : Conf N → ℝ} (c : Continuous φ) (k : HasCompactSupport φ) :
    Integrable (fun p : ℝ × Conf N => ct n p.1 p.2 * φ p.2) ((volume.restrict (Ioi 0)).prod volume) := by
  have I : Integrable φ := c.integrable_of_hasCompactSupport k
  simp only [ct, add_mul, sub_mul, Finset.sum_mul]
  --> ⊢ Integrable (fun p => ∑ x, ∑ i < x, ga p.1 (p.2 x - p.2 i) * φ p.2 - ∑ i, pt p.1 (bg n) (p.2 i) * φ p.2 + en p.1 (bg n) (bg n) / 2 * φ p.2) …
  refine .add (.sub (integrable_finsetSum _ fun i _ => integrable_finsetSum _ fun j h => ?_) (integrable_finsetSum _ fun i _ => ?_)) (((bg_p2 n _).integral_prod_left.div_const 2).mul_prod I)
  --> i : Fin N;  x✝ : i ∈ Finset.univ;  j : Fin N;  h : j ∈ Finset.Iio i
  --> ⊢ Integrable (fun p => ga p.1 (p.2 i - p.2 j) * φ p.2) ((volume.restrict (Ioi 0)).prod volume)
  · obtain _ | N := N; /-> φ : Conf 0 → ℝ;  i j : Fin 0 -/ · exact i.elim0
    --> φ : Conf (N + 1) → ℝ;  i j : Fin (N + 1)
    obtain ⟨j, rfl⟩ := Fin.exists_succAbove_eq (Finset.mem_Iio.1 h).ne
    --> j : Fin N;  h : i.succAbove j ∈ Finset.Iio i
    --> ⊢ Integrable (fun p => ga p.1 (p.2 i - p.2 (i.succAbove j)) * φ p.2) ((volume.restrict (Ioi 0)).prod volume)
    obtain ⟨M, hM⟩ := c.bounded_above_of_compact_support k
    --> M : ℝ;  hM : ∀ (x : Conf (N + 1)), ‖φ x‖ ≤ M
    let K : Set (Conf N) := (fun x j => x (i.succAbove j)) '' tsupport φ
    have hK : IsCompact K := k.image (by fun_prop)
    have J (t) : Integrable fun x : Conf _ => ga t (x i - x (i.succAbove j)) * φ x := cc_ible c k
    --> J : ∀ (t : ℝ), Integrable (fun x => ga t (x i - x (i.succAbove j)) * φ x) volume
    refine t_prod _ (fun t (x : Conf _) => ga t (x i - x (i.succAbove j)) * φ x) (∫ x, |φ x|) (π * ∫ y, K.indicator (fun _ => M) y) (by fun_prop) fun t ht => ⟨J t, integral_mono (J t).abs I.abs fun x => ?_, ?_⟩
    --> t : ℝ;  ht : 0 < t;  x : Conf (N + 1)  ⊢ |ga t (x i - x (i.succAbove j)) * φ x| ≤ |φ x|
    · simpa using mul_le_of_le_one_left (abs_nonneg _) (ga_le _ _)
    --> t : ℝ;  ht : 0 < t
    --> ⊢ ∫ (x : Conf (N + 1)), |ga t (x i - x (i.succAbove j)) * φ x| ∂volume ≤ (π * ∫ (y : Conf N), K.indicator (fun x => M) y) / t ^ 2
    rw [fub i _ (J t).abs, mul_div_right_comm, ← integral_const_mul]
    --> ⊢ ∫ (y : Conf N) (x : Space), |ga t (i.insertNth x y i - i.insertNth x y (i.succAbove j)) * φ (i.insertNth x y)| ≤ ∫ (a : Conf N), π / t ^ 2 * K.indicator (fun x => M) a
    refine integral_mono_of_nonneg (.of_forall fun _ => by positivity) (((continuousOn_const.integrableOn_compact hK).integrable_indicator hK.measurableSet).const_mul _) (.of_forall fun y => ?_)
    --> y : Conf N  ⊢ (fun y => ∫ (x : Space), …) y ≤ (fun a => …) y
    dsimp only
    --> ⊢ … ≤ π / t ^ 2 * K.indicator (fun x => M) y
    rw [← ga_int ht, ← integral_sub_right_eq_self (ga t) (y j), ← integral_mul_const]
    --> ⊢ … ≤ ∫ (a : Space), ga t (a - y j) * K.indicator (fun x => M) y ∂volume
    refine integral_mono_of_nonneg (.of_forall fun _ => by positivity) (((ga_ible ht).comp_sub_right _).mul_const _) (.of_forall fun x => ?_)
    --> x : Space  ⊢ (fun x => …) x ≤ (fun a => …) x
    simp [ga_pos]
    --> ⊢ |φ (i.insertNth x y)| ≤ K.indicator (fun x => M) y
    by_cases e : y ∈ K; /-> e : y ∈ K -/ · simpa [e] using hM _
    --> e : y ∉ K
    simp [e]; /-> ⊢ φ (i.insertNth x y) = 0 -/ exact image_eq_zero_of_notMem_tsupport fun z => e ⟨_, z, by simp⟩
  --> i : Fin N;  x✝ : i ∈ Finset.univ
  --> ⊢ Integrable (fun p => pt p.1 (bg n) (p.2 i) * φ p.2) ((volume.restrict (Ioi 0)).prod volume)
  · refine (Integrable.mul_prod (lor ((bg n).real univ + rho*π) _) I.abs).mono' (Continuous.aestronglyMeasurable (by fun_prop)) ?_
    --> ⊢ ∀ᵐ (a : ℝ × Conf N) ∂(volume.restrict (Ioi 0)).prod volume, ‖pt a.1 (bg n) (a.2 i) * φ a.2‖ ≤ ((bg n).real univ + rho * π) * (1 + a.1 ^ 2)⁻¹ * |φ a.2|
    filter_upwards [Measure.quasiMeasurePreserving_fst.ae (aeI (a := 0) fun _ h => h)] with p h
    --> p : ℝ × Conf N;  h : 0 < p.1
    --> ⊢ ‖pt p.1 (bg n) (p.2 i) * φ p.2‖ ≤ ((bg n).real univ + rho * π) * (1 + p.1 ^ 2)⁻¹ * |φ p.2|
    rw [norm_eq_abs, abs_mul, pt_abs]; gcongr; /-> ⊢ pt p.1 (bg n) (p.2 i) ≤ ((bg n).real univ + rho * π) * (1 + p.1 ^ 2)⁻¹ -/ exact two_bd h (pt_le ..) (bg_le h ..)
lemma coul_exp {N} (n) {φ : Conf N → ℝ} (c : Continuous φ) (k : HasCompactSupport φ) : Integrable (fun x => coulomb n x * φ x) ∧
    ∫ x, coulomb n x * φ x = 2 / √π * ∫ t in Ioi 0, ∫ x, ct n t x * φ x := by
  have e : (fun x => coulomb n x * φ x) =ᵐ[volume] fun x => 2 / √π * ∫ t in Ioi 0, ct n t x * φ x :=
    (ae_inj N).mono fun x h => by simp only [coul_eq n x h, integral_mul_const, mul_assoc]
  refine ⟨((ct_prod n c k).integral_prod_right.const_mul _).congr e.symm, ?_⟩
  --> ⊢ ∫ (x : Fin N → Space), coulomb n x * φ x = 2 / √π * ∫ (t : ℝ) in Ioi 0, ∫ (x : Conf N), ct n t x * φ x
  rw [integral_congr_ae e, integral_const_mul, integral_integral_swap (f := fun t x => ct n t x * φ x) (ct_prod n c k)]
@[fun_prop] lemma moire_cont : Continuous moire := by unfold moire wave; fun_prop
end
end

section
open MeasureTheory Real Set Filter Topology
noncomputable section
namespace Sl
variable {N : ℕ}
def SG (N up : ℕ) : Subgroup (Equiv.Perm (Fin N)) where
  carrier := {σ | ∀ i, (σ i).val < up ↔ i.val < up}
  mul_mem' a b i := (a _).trans (b i)
  one_mem' := by simp
  inv_mem' {σ} a i := by simpa using (a (σ⁻¹ i)).symm
instance (up) : Fintype (SG N up) := .ofFinite _
def sgn (σ : Equiv.Perm (Fin N)) : ℝ := (σ.sign : ℤ)
lemma sgn_sq (σ : Equiv.Perm (Fin N)) : sgn σ * sgn σ = 1 := by simp [sgn, ← Int.cast_mul]
lemma sgn_sw (σ) {i j : Fin N} (h : i ≠ j) : sgn (σ * Equiv.swap i j) = -sgn σ := by simp [sgn, h]
variable (up : ℕ)
def SD (u : Fin N → Fin N → Space → ℝ) (x : Conf N) : ℝ := ∑ σ : SG N up, sgn σ.1 * ∏ i, u i (σ.1 i) (x i)
def DD (m : Fin N → Fin N → Fin N → ℝ) : ℝ := ∑ σ : SG N up, ∑ τ : SG N up, sgn σ.1 * sgn τ.1 * ∏ i, m i (σ.1 i) (τ.1 i)
lemma master (u : Fin N → Fin N → Space → ℝ) (w : Fin N → Space → ℝ) (c : ∀ i a, Continuous (u i a)) (k : ∀ i a, HasCompactSupport (u i a)) (hw : ∀ i, Continuous (w i)) :
    ∫ x, (∏ i, w i (x i)) * SD up u x ^ 2 = DD up fun i a b => ∫ x, w i x * (u i a x * u i b x) := by
  have e (x) : (∏ i, w i (x i)) * SD up u x ^ 2 = ∑ p : SG N up × SG N up, sgn p.1.1 * sgn p.2.1 * ∏ i, w i (x i) * (u i (p.1.1 i) (x i) * u i (p.2.1 i) (x i)) := by
    rw [SD, sq, Finset.sum_mul_sum, ← Fintype.sum_prod_type', Finset.mul_sum]; congr! 1; simp only [Finset.prod_mul_distrib]; /-> x✝ : ↥(SG N up) × ↥(SG N up);  a✝ : x✝ ∈ Finset.univ  ⊢ (∏ i, w i (x i)) * ((sgn ↑x✝.1 * ∏ i, u i (↑x✝.1 i) (x i)) * (sgn ↑x✝.2 * ∏ i, u i (↑x✝.2 i) (x i))) = sgn ↑x✝.1 * sgn ↑x✝.2 * ((∏ i, w i (x i)) * ((∏ i, u i (↑x✝.1 i) (x i)) * ∏ i, u i (↑x✝.2 i) (x i))) -/ ring
  simp only [e]
  --> ⊢ ∫ (x : Conf N), ∑ p, sgn ↑p.1 * sgn ↑p.2 * ∏ i, w i (x i) * (u i (↑p.1 i) (x i) * u i (↑p.2 i) (x i)) = …
  rw [DD, ← Fintype.sum_prod_type', integral_finsetSum]
  --> ⊢ ∑ i, ∫ (a : Conf N), sgn ↑i.1 * sgn ↑i.2 * ∏ i_1, w i_1 (a i_1) * (u i_1 (↑i.1 i_1) (a i_1) * u i_1 (↑i.2 i_1) (a i_1)) = ∑ x, sgn ↑x.1 * sgn ↑x.2 * ∏ i, ∫ (x_1 : Space), w i x_1 * (u i (↑x.1 i) x_1 * u i (↑x.2 i) x_1)
  · simp only [integral_const_mul, ← integral_fintype_prod_volume_eq_prod]
  --> ⊢ ∀ i ∈ Finset.univ, Integrable (fun x => sgn ↑i.1 * sgn ↑i.2 * ∏ i_1, w i_1 (x i_1) * (u i_1 (↑i.1 i_1) (x i_1) * u i_1 (↑i.2 i_1) (x i_1))) volume
  · exact fun p _ => (Integrable.fintype_prod fun i => ((hw i).mul ((c i _).mul (c i _))).integrable_of_hasCompactSupport (k i _).mul_left.mul_left).const_mul _
lemma two (σ τ : Equiv.Perm (Fin N)) (i j) (h : ∀ k, k ≠ i → k ≠ j → σ k = τ k) : τ = σ ∨ τ = σ * Equiv.swap i j := by
  obtain ⟨a, ha⟩ := σ.surjective (τ i); obtain ⟨b, hb⟩ := σ.surjective (τ j)
  have := σ.injective; have := τ.injective
  by_cases e : a = i
  · left; refine Equiv.ext fun k => ?_; grind
  · right; refine Equiv.ext fun k => ?_; simp [Equiv.swap_apply_def]; grind
lemma DD1 (m : Fin N → Fin N → Fin N → ℝ) (i) (h : ∀ k ≠ i, ∀ a b : Fin N, (a.val < up ↔ b.val < up) → m k a b = if a = b then 1 else 0) : DD up m = ∑ σ : SG N up, m i (σ.1 i) (σ.1 i) := by
  replace h := fun k a (σ τ : SG N up) => h k a _ _ ((σ.2 k).trans (τ.2 k).symm)
  --> h : ∀ (k : Fin N), k ≠ i → ∀ (σ τ : ↥(SG N up)), m k (↑σ k) (↑τ k) = if ↑σ k = ↑τ k then 1 else 0
  refine Finset.sum_congr rfl fun σ _ => ?_
  --> σ : ↥(SG N up);  x✝ : σ ∈ Finset.univ
  --> ⊢ ∑ τ, sgn ↑σ * sgn ↑τ * ∏ i, m i (↑σ i) (↑τ i) = m i (↑σ i) (↑σ i)
  rw [Fintype.sum_eq_single σ, sgn_sq, one_mul, Fintype.prod_eq_single i (by simp +contextual [h])]
  --> ⊢ ∀ (x : ↥(SG N up)), x ≠ σ → sgn ↑σ * sgn ↑x * ∏ i, m i (↑σ i) (↑x i) = 0
  intro τ e; contrapose! e
  --> τ : ↥(SG N up);  e : sgn ↑σ * sgn ↑τ * ∏ i, m i (↑σ i) (↑τ i) ≠ 0  ⊢ τ = σ
  simpa [← Equiv.Perm.one_def] using two σ.1 τ.1 i i fun k a _ => by simpa [h k a] using Finset.prod_ne_zero_iff.1 (right_ne_zero_of_mul e) k
lemma DD2 (m : Fin N → Fin N → Fin N → ℝ) (i j) (ij : i ≠ j) (h : ∀ k ≠ i, k ≠ j → ∀ a b : Fin N, (a.val < up ↔ b.val < up) → m k a b = if a = b then 1 else 0) (s : ∀ a b, m i a b = m j b a) :
    DD up m ≤ ∑ σ : SG N up, m i (σ.1 i) (σ.1 i) * m j (σ.1 j) (σ.1 j) := by
  replace h := fun k a b (σ τ : SG N up) => h k a b _ _ ((σ.2 k).trans (τ.2 k).symm)
  --> h : ∀ (k : Fin N), k ≠ i → k ≠ j → ∀ (σ τ : ↥(SG N up)), m k (↑σ k) (↑τ k) = if ↑σ k = ↑τ k then 1 else 0
  refine Finset.sum_le_sum fun σ hσ => ?_
  --> σ : ↥(SG N up);  hσ : σ ∈ Finset.univ
  --> ⊢ ∑ τ, sgn ↑σ * sgn ↑τ * ∏ i, m i (↑σ i) (↑τ i) ≤ m i (↑σ i) (↑σ i) * m j (↑σ j) (↑σ j)
  rw [← Finset.add_sum_erase _ _ hσ, sgn_sq, one_mul, Fintype.prod_eq_mul i j ij (by simp +contextual [h]), add_le_iff_nonpos_right]
  --> ⊢ ∑ x ∈ Finset.univ.erase σ, sgn ↑σ * sgn ↑x * ∏ i, m i (↑σ i) (↑x i) ≤ 0
  refine Finset.sum_nonpos fun τ hτ => not_lt.1 fun e => ?_
  --> τ : ↥(SG N up);  hτ : τ ∈ Finset.univ.erase σ;  e : 0 < sgn ↑σ * sgn ↑τ * ∏ i, m i (↑σ i) (↑τ i)
  --> ⊢ False
  obtain a | a := two σ.1 τ.1 i j fun k a b => by simpa [h k a b] using Finset.prod_ne_zero_iff.1 (right_ne_zero_of_mul e.ne') k
  --> a : ↑τ = ↑σ
  · simp [Subtype.ext a] at hτ
  --> a : ↑τ = ↑σ * Equiv.swap i j
  rw [a, sgn_sw _ ij, Fintype.prod_eq_mul i j ij (by simp +contextual [h, Equiv.swap_apply_def])] at e
  --> e : 0 < sgn ↑σ * -sgn ↑σ * (m i (↑σ i) ((↑σ * Equiv.swap i j) i) * m j (↑σ j) ((↑σ * Equiv.swap i j) j))
  simp [sgn_sq, s, (mul_self_nonneg _).not_gt] at e
def CG (N up : ℕ) : ℝ := Fintype.card (SG N up)
lemma CG_pos : 0 < CG N up := Nat.cast_pos.2 Fintype.card_pos
lemma avg (f : Fin N → ℝ) : ∑ i, ∑ σ : SG N up, f (σ.1 i) = CG N up * ∑ a, f a := by
  rw [Finset.sum_comm]; /-> ⊢ ∑ y, ∑ x, f (↑y x) = CG N up * ∑ a, f a -/ simp [Equiv.sum_comp, CG]
lemma SD_supp (φ : Fin N → Space → ℝ) (R) (p : 0 ≤ R) (h : ∀ a x, R < ‖x‖ → φ a x = 0) : tsupport (SD up fun _ => φ) ⊆ Metric.closedBall 0 R := by
  refine closure_minimal (fun x hx => ?_) Metric.isClosed_closedBall
  --> x : Conf N;  hx : x ∈ Function.support (SD up fun x => φ)  ⊢ x ∈ Metric.closedBall 0 R
  rw [mem_closedBall_zero_iff, pi_norm_le_iff_of_nonneg p]
  --> ⊢ ∀ (i : Fin N), ‖x i‖ ≤ R
  exact fun i => not_lt.1 fun e => hx (Finset.sum_eq_zero fun σ _ => mul_eq_zero_of_right _ (Finset.prod_eq_zero (Finset.mem_univ i) (h _ _ e)))
lemma SD_anti (φ : Fin N → Space → ℝ) (i j : Fin N) (h : i ≠ j) (e : i.val < up ↔ j.val < up) (x) : SD up (fun _ => φ) (x ∘ Equiv.swap i j) = -SD up (fun _ => φ) x := by
  rw [SD, SD, ← Finset.sum_neg_distrib]
  --> ⊢ ∑ σ, sgn ↑σ * ∏ i_1, φ (↑σ i_1) ((x ∘ ⇑(Equiv.swap i j)) i_1) = ∑ x_1, -(sgn ↑x_1 * ∏ i, φ (↑x_1 i) (x i))
  refine Fintype.sum_equiv (Equiv.mulRight ⟨Equiv.swap i j, fun k => by rw [Equiv.swap_apply_def]; grind⟩) _ _ fun σ => ?_
  --> σ : ↥(SG N up)
  --> ⊢ … = -(sgn ↑((Equiv.mulRight ⟨Equiv.swap i j, ⋯⟩) σ) * ∏ i_1, φ (↑((Equiv.mulRight ⟨Equiv.swap i j, ⋯⟩) σ) i_1) (x i_1))
  rw [← Equiv.prod_comp (Equiv.swap i j)]; /-> ⊢ sgn ↑σ * ∏ i_1, φ (↑σ ((Equiv.swap i j) i_1)) ((x ∘ ⇑(Equiv.swap i j)) ((Equiv.swap i j) i_1)) = … -/ simp [sgn_sw _ h]
def pd (f : Space → ℝ) (k : Fin 2) (x : Space) := fderiv ℝ f x (EuclideanSpace.single k 1)
lemma csupp {f : Space → ℝ} {R} (h : ∀ x, R < ‖x‖ → f x = 0) : HasCompactSupport f := .intro (isCompact_closedBall 0 R) (by simpa using h)
structure ON (φ : Fin N → Space → ℝ) : Prop where
  d : ∀ a, ContDiff ℝ 1 (φ a)
  R : ∃ R, 0 ≤ R ∧ ∀ a x, R < ‖x‖ → φ a x = 0
  o : ∀ a b : Fin N, (a.val < up ↔ b.val < up) → ∫ x, φ a x * φ b x = if a = b then 1 else 0
variable {φ : Fin N → Space → ℝ} (H : ON up φ)
local notation "ψ" => SD up fun _ => φ
section
include H
lemma ON.k (a) : HasCompactSupport (φ a) := csupp (H.R.choose_spec.2 a)
lemma ON.c (a) : Continuous (φ a) := (H.d a).continuous
lemma ON.D : ContDiff ℝ 1 ψ := by have := H.d; unfold SD; /-> this : ∀ (a : Fin N), ContDiff ℝ 1 (φ a)  ⊢ ContDiff ℝ 1 fun x => ∑ σ, sgn ↑σ * ∏ i, (fun x => φ) i (↑σ i) (x i) -/ fun_prop
lemma ON.K : HasCompactSupport ψ := (isCompact_closedBall _ _).of_isClosed_subset isClosed_closure (SD_supp up φ _ H.R.choose_spec.1 H.R.choose_spec.2)
lemma ON.C2 : Continuous fun x => ψ x ^ 2 := (H.D up).continuous.pow 2
lemma ON.K2 : HasCompactSupport fun x => ψ x ^ 2 := (H.K up).comp_left (g := (·^2)) (by simp)
lemma ON.one (f : Space → ℝ) (c : Continuous f) (i) : ∫ x, f (x i) * ψ x ^ 2 = ∑ σ : SG N up, ∫ x, f x * φ (σ.1 i) x ^ 2 := by
  have := master up (fun _ => φ) (fun k x => if k = i then f x else 1) (fun _ => H.c) (fun _ => H.k) (fun k => by split_ifs <;> fun_prop)
  --> this : ∫ (x : Conf N), (∏ i_1, if i_1 = i then f (x i_1) else 1) * SD up (fun x => φ) x ^ 2 = DD up fun i_1 a b => ∫ (x : Space), (if i_1 = i then f x else 1) * (φ a x * φ b x)
  rw [DD1 up _ i (by simp +contextual [H.o])] at this
  --> this : … = ∑ σ, ∫ (x : Space), (if i = i then f x else 1) * (φ (↑σ i) x * φ (↑σ i) x)
  simpa [sq] using this
lemma ON.sum (f : Space → ℝ) (c : Continuous f) : ∫ x, (∑ i, f (x i)) * ψ x ^ 2 = CG N up * ∑ a, ∫ x, f x * φ a x ^ 2 := by
  simp only [Finset.sum_mul]
  --> ⊢ ∫ (x : Conf N), ∑ i, f (x i) * SD up (fun x => φ) x ^ 2 = CG N up * ∑ a, ∫ (x : Space), f x * φ a x ^ 2
  rw [integral_finsetSum _ fun _ _ => cc_ible (H.C2 up) (H.K2 up), ← avg]; /-> ⊢ ∑ i, ∫ (a : Conf N), f (a i) * SD up (fun x => φ) a ^ 2 = ∑ i, ∑ σ, ∫ (x : Space), f x * φ (↑σ i) x ^ 2 -/ simp only [H.one up f c]
lemma ON.kin : kinetic ψ = CG N up * ∑ a, (∑ k, ∫ x, pd (φ a) k x ^ 2) / 2 := by
  have e (i k x) : fderiv ℝ ψ x (Pi.single i (EuclideanSpace.single k 1)) = SD up (fun j a => if j = i then pd (φ a) k else φ a) x := by
    have : HasFDerivAt ψ _ x := HasFDerivAt.fun_sum fun σ _ => (HasFDerivAt.finsetProd fun j _ => (((H.d (σ.1 j)).differentiable one_ne_zero _).hasFDerivAt.comp x (hasFDerivAt_apply (𝕜 := ℝ) j x))).const_mul (sgn σ.1)
    --> this : HasFDerivAt (SD up fun x => φ) (∑ i, sgn ↑i • ∑ i_1, (∏ j ∈ Finset.univ.erase i_1, (φ (↑i j) ∘ fun f => f j) x) • fderiv ℝ (φ (↑i i_1)) (x i_1) ∘SL ContinuousLinearMap.proj i_1) x
    rw [this.fderiv]; simp [SD]; congr! 2 with σ
    --> σ : ↥(SG N up);  a✝ : σ ∈ Finset.univ
    --> ⊢ ∑ i_1, (∏ x_1 ∈ Finset.univ.erase i_1, φ (↑σ x_1) (x x_1)) * (fderiv ℝ (φ (↑σ i_1)) (x i_1)) (Pi.single i (EuclideanSpace.single k 1) i_1) = ∏ x_1, (if x_1 = i then pd (φ (↑σ x_1)) k else φ (↑σ x_1)) (x x_1)
    rw [Fintype.sum_eq_single i (by simp +contextual), ← Finset.prod_erase_mul _ _ (Finset.mem_univ i)]
    --> ⊢ (∏ x_1 ∈ Finset.univ.erase i, φ (↑σ x_1) (x x_1)) * (fderiv ℝ (φ (↑σ i)) (x i)) (Pi.single i (EuclideanSpace.single k 1) i) = (∏ x_1 ∈ Finset.univ.erase i, …) * (if i = i then pd (φ (↑σ i)) k else φ (↑σ i)) (x i)
    congr 1; /-> ⊢ ∏ x_1 ∈ Finset.univ.erase i, φ (↑σ x_1) (x x_1) = ∏ x_1 ∈ Finset.univ.erase i, … -/ exacts [Finset.prod_congr rfl (by simp +contextual), by simp [pd]]
  have I (v) : Integrable fun x => fderiv ℝ ψ x v ^ 2 := by
    have := ((H.D up).continuous_fderiv one_ne_zero).clm_apply (continuous_const (y := v))
    --> this : Continuous fun x => (fderiv ℝ (SD up fun x => φ) x) v
    simp only [sq]; /-> ⊢ Integrable (fun x => (fderiv ℝ (SD up fun x => φ) x) v * (fderiv ℝ (SD up fun x => φ) x) v) volume -/ exact cc_ible this ((H.K up).fderiv_apply ℝ v)
  rw [kinetic, integral_finsetSum _ fun _ _ => integrable_finsetSum _ fun _ _ => I _, ← avg, Finset.mul_sum]
  --> ⊢ ∑ i, 1 / 2 * ∫ (a : Conf N), ∑ i_1, (fderiv ℝ (SD up fun x => φ) a) (Pi.single i (EuclideanSpace.single i_1 1)) ^ 2 = ∑ i, ∑ σ, (∑ k, ∫ (x : Space), pd (φ (↑σ i)) k x ^ 2) / 2
  congr! 1 with i
  --> i : Fin N;  a✝ : i ∈ Finset.univ
  --> ⊢ 1 / 2 * ∫ (a : Conf N), ∑ i_1, (fderiv ℝ (SD up fun x => φ) a) (Pi.single i (EuclideanSpace.single i_1 1)) ^ 2 = ∑ σ, (∑ k, ∫ (x : Space), pd (φ (↑σ i)) k x ^ 2) / 2
  rw [integral_finsetSum _ fun _ _ => I _, ← Finset.sum_div, Finset.sum_comm, one_div, inv_mul_eq_div]
  --> ⊢ (∑ i_1, ∫ (a : Conf N), …) / 2 = (∑ y, ∑ x, ∫ (x_1 : Space), pd (φ (↑x i)) y x_1 ^ 2) / 2
  congr! 2 with k
  --> k : Fin 2;  a✝ : k ∈ Finset.univ
  --> ⊢ ∫ (a : Conf N), (fderiv ℝ (SD up fun x => φ) a) (Pi.single i (EuclideanSpace.single k 1)) ^ 2 = ∑ x, ∫ (x_1 : Space), pd (φ (↑x i)) k x_1 ^ 2
  have := master up (fun j a => if j = i then pd (φ a) k else φ a) (fun _ _ => 1)
    (fun _ a => by split_ifs; /-> a : Fin N;  h✝ : x✝ = i  ⊢ Continuous (pd (φ a) k) -/ exacts [((H.d a).continuous_fderiv one_ne_zero).clm_apply continuous_const, H.c up a])
    (fun _ a => by split_ifs; exacts [(H.k up a).fderiv_apply ℝ _, H.k up a]) (by fun_prop)
  --> this : ∫ (x : Conf N), (∏ i, 1) * SD up (fun j a => if j = i then pd (φ a) k else φ a) x ^ 2 = DD up fun i_1 a b => ∫ (x : Space), 1 * ((if i_1 = i then pd (φ a) k else φ a) x * (if i_1 = i then pd (φ b) k else φ b) x)
  rw [DD1 up _ i (by simp +contextual [H.o])] at this
  --> this : … = ∑ σ, ∫ (x : Space), 1 * ((if i = i then pd (φ (↑σ i)) k else φ (↑σ i)) x * (if i = i then pd (φ (↑σ i)) k else φ (↑σ i)) x)
  simp only [e]; /-> ⊢ ∫ (a : Conf N), SD up (fun j a => if j = i then pd (φ a) k else φ a) a ^ 2 = … -/ simpa [sq] using this
variable (μ : Fin N → Measure Space) [∀ a, IsFiniteMeasure (μ a)] (hμ : ∀ a (f : Space → ℝ), ∫ x, f x * φ a x ^ 2 = ∫ x, f x ∂μ a) {t : ℝ} (ht : 0 < t)
include hμ ht
lemma ON.pair (i j) (h : i ≠ j) : ∫ x, ga t (x i - x j) * ψ x ^ 2 ≤ ∑ σ : SG N up, en t (μ (σ.1 i)) (μ (σ.1 j)) := by
  apply le_of_mul_le_mul_left (a := π / (2*t)^2) _ (by positivity)
  --> ⊢ π / (2 * t) ^ 2 * … ≤ π / (2 * t) ^ 2 * ∑ σ, en t (μ (↑σ i)) (μ (↑σ j))
  have p : 0 < √2*t := by positivity
  have I (a b) : Integrable fun z => pt (√2*t) (μ a) z * pt (√2*t) (μ b) z :=
    (pt_ible _ p).mul_bdd (c := (μ b).real univ) (Continuous.aestronglyMeasurable (by fun_prop)) (by simp [pt_le])
  simp only [← integral_const_mul, ← mul_assoc, ← ga_conv ht, Finset.mul_sum, ← pt_pt _ _ ht, ← integral_mul_const]
  --> ⊢ ∫ (a : Conf N) (a_1 : Space), ga (√2 * t) (a_1 - a i) * ga (√2 * t) (a_1 - a j) * SD up (fun x => φ) a ^ 2 ≤ ∑ x, ∫ (z : Space), pt (√2 * t) (μ (↑x i)) z * pt (√2 * t) (μ (↑x j)) z
  rw [integral_integral_swap, ← integral_finsetSum _ fun _ _ => I _ _]
  --> ⊢ ∫ (y : Space) (x : Conf N), ga (√2 * t) (y - x i) * ga (√2 * t) (y - x j) * SD up (fun x => φ) x ^ 2 ≤ ∫ (a : Space), ∑ i_1, pt (√2 * t) (μ (↑i_1 i)) a * pt (√2 * t) (μ (↑i_1 j)) a
  · refine integral_mono_of_nonneg (.of_forall fun _ => by unfold ga; positivity) (integrable_finsetSum _ fun _ _ => I _ _) (.of_forall fun z => ?_)
    --> z : Space  ⊢ (fun y => ∫ (x : Conf N), …) z ≤ (fun a => …) z
    have := (master up (fun _ => φ) (fun k x => (if k = i then ga (√2*t) (z-x) else 1) * if k = j then ga (√2*t) (z-x) else 1) (fun _ => H.c) (fun _ => H.k) (fun k => by split_ifs <;> fun_prop)).trans_le
      (DD2 up _ i j h (by simp +contextual [H.o]) (by simp [h, h.symm, mul_comm]))
    simp only [Finset.prod_mul_distrib] at this
    simpa [h, h.symm, ← sq, hμ, pt] using this
  --> ⊢ Integrable (Function.uncurry fun a a_1 => …) (volume.prod volume)
  · have := (H.D up).continuous
    --> this : Continuous (SD up fun x => φ)
    rw [integrable_prod_iff (Continuous.aestronglyMeasurable (by unfold Function.uncurry; /-> ⊢ Continuous fun a => (fun a a_1 => …) a.1 a.2 -/ fun_prop))]
    --> ⊢ (∀ᵐ (x : Conf N), Integrable (fun y => Function.uncurry (fun a a_1 => …) (x, y)) volume) ∧ Integrable (fun x => ∫ (y : Space), ‖Function.uncurry (fun a a_1 => ga (√2 * t) (a_1 - a i) * ga (√2 * t) (a_1 - a j) * SD up (fun x => φ) a ^ 2) (x, y)‖) volume
    refine ⟨.of_forall fun x => ?_, ?_⟩ <;> simp [integral_mul_const, ga_conv ht]
    --> x : Conf N
    --> ⊢ Integrable (fun y => ga (√2 * t) (y - x i) * ga (√2 * t) (y - x j) * SD up (fun x => φ) x ^ 2) volume
    · exact (((ga_ible p).comp_sub_right _).mul_bdd (c := 1) (Continuous.aestronglyMeasurable (by fun_prop)) (by simp [ga_le])).mul_const _
    --> ⊢ Integrable (fun x => π / (2 * t) ^ 2 * ga t (x i - x j) * SD up (fun x => φ) x ^ 2) volume
    · exact cc_ible (H.C2 up) (H.K2 up)
lemma ON.ct (n) : ∫ x, ct n t x * ψ x ^ 2 ≤ CG N up * ((∑ a, ∑ b, en t (μ a) (μ b) - ∑ a, en t (μ a) (μ a)) / 2 - ∑ a, en t (μ a) (bg n)) + en t (bg n) (bg n) / 2 * ∫ x, ψ x ^ 2 := by
  have I {f} := @cc_ible _ _ f (H.C2 up) (H.K2 up)
  --> I : ∀ {f : Conf N → ℝ}, autoParam (Continuous f) cc_ible._auto_1 → Integrable (fun x => f x * SD up (fun x => φ) x ^ 2) volume
  have o (f : Fin N → Fin N → ℝ) : ∑ a, ∑ b, f a b - ∑ a, f a a = ∑ p : Fin N × Fin N, (1 - if p.1 = p.2 then 1 else 0) * f p.1 p.2 := by
    simp [Fintype.sum_prod_type, sub_mul]
  simp only [_root_.ct, add_mul]
  --> ⊢ ∫ (x : Conf N), (∑ i, ∑ j < i, ga t (x i - x j) - ∑ i, pt t (bg n) (x i)) * SD up (fun x => φ) x ^ 2 + en t (bg n) (bg n) / 2 * SD up (fun x => φ) x ^ 2 ≤ …
  rw [integral_add (I (by fun_prop)) (I (by fun_prop)), integral_const_mul]; simp only [sub_mul]
  --> ⊢ (∫ (a : Conf N), (∑ i, ∑ j < i, ga t (a i - a j)) * SD up (fun x => φ) a ^ 2 - (∑ i, pt t (bg n) (a i)) * SD up (fun x => φ) a ^ 2) + en t (bg n) (bg n) / 2 * ∫ (a : Conf N), SD up (fun x => φ) a ^ 2 ≤ … + en t (bg n) (bg n) / 2 * ∫ (a : Conf N), SD up (fun x => φ) a ^ 2
  rw [integral_sub (I (by fun_prop)) (I (by fun_prop)), H.sum up (pt t (bg n)) (by fun_prop), mul_sub]
  --> ⊢ ((∫ (a : Conf N), …) - CG N up * ∑ a, ∫ (x : Space), pt t (bg n) x * φ a x ^ 2) + … ≤ CG N up * (… / 2) - CG N up * ∑ a, en t (μ a) (bg n) + …
  gcongr ?_ - ?_ + _; swap; /-> ⊢ CG N up * ∑ a, en t (μ a) (bg n) ≤ CG N up * ∑ a, ∫ (x : Space), pt t (bg n) x * φ a x ^ 2 -/ · simp [hμ, en]
  --> ⊢ ∫ (a : Conf N), … ≤ …
  simp only [fun x : Conf N => half_sum (fun i j => ga t (x i - x j)) fun _ _ => ga_comm .., o, div_mul_eq_mul_div, integral_div, Finset.sum_mul, ← mul_div_assoc]
  --> ⊢ (∫ (a : Conf N), ∑ i, (1 - if i.1 = i.2 then 1 else 0) * ga t (a i.1 - a i.2) * SD up (fun x => φ) a ^ 2) / 2 ≤ (CG N up * ∑ p, (1 - if p.1 = p.2 then 1 else 0) * en t (μ p.1) (μ p.2)) / 2
  gcongr ?_ / _
  --> ⊢ ∫ (a : Conf N), … ≤ CG N up * …
  rw [integral_finsetSum _ fun _ _ => I (by fun_prop)]
  --> ⊢ ∑ i, ∫ (a : Conf N), … ≤ …
  trans ∑ p : Fin N × Fin N, ∑ σ : SG N up, (1 - if p.1 = p.2 then 1 else 0) * en t (μ (σ.1 p.1)) (μ (σ.1 p.2))
  --> ⊢ … ≤ ∑ p, ∑ σ, (1 - if p.1 = p.2 then 1 else 0) * en t (μ (↑σ p.1)) (μ (↑σ p.2))
  · gcongr with p; split_ifs with h; /-> p : Fin N × Fin N;  a✝ : p ∈ Finset.univ;  h : p.1 = p.2  ⊢ ∫ (a : Conf N), (1 - 1) * ga t (a p.1 - a p.2) * SD up (fun x => φ) a ^ 2 ≤ ∑ x, (1 - 1) * en t (μ (↑x p.1)) (μ (↑x p.2)) -/ · simp
    --> p : Fin N × Fin N;  a✝ : p ∈ Finset.univ;  h : ¬p.1 = p.2
    --> ⊢ ∫ (a : Conf N), (1 - 0) * ga t (a p.1 - a p.2) * SD up (fun x => φ) a ^ 2 ≤ ∑ x, (1 - 0) * en t (μ (↑x p.1)) (μ (↑x p.2))
    simpa using H.pair up μ hμ ht _ _ h
  --> ⊢ ∑ p, ∑ σ, (1 - if p.1 = p.2 then 1 else 0) * en t (μ (↑σ p.1)) (μ (↑σ p.2)) ≤ …
  rw [Finset.sum_comm, CG, ← nsmul_eq_mul]
  --> ⊢ ∑ y, ∑ x, (1 - if x.1 = x.2 then 1 else 0) * en t (μ (↑y x.1)) (μ (↑y x.2)) ≤ Fintype.card ↥(SG N up) • …
  exact Finset.sum_le_card_nsmul _ _ _ fun σ _ => (Fintype.sum_equiv (σ.1.prodCongr σ.1) _ _ (by simp)).le
end
lemma moll (f : Space → ℝ) (d : ContDiff ℝ 1 f) (R) (h : ∀ x, R < ‖x‖ → f x = 0) : ∃ F : ℝ × Space → ℝ, ContDiff ℝ 1 F ∧ (∀ x, F (0, x) = f x) ∧
    (∀ e ∈ Icc (0:ℝ) 1, ∀ x, R + 2 < ‖x‖ → F (e, x) = 0) ∧ ∀ e, 0 < e → ContDiff ℝ (⊤:ℕ∞) fun x => F (e, x) := by
  let b : ContDiffBump (0 : Space) := ⟨1, 2, by simp, by simp⟩
  have bd {n : ℕ∞} : ContDiff ℝ n (b.normed volume) := b.contDiff_normed
  have b1 : ContDiff ℝ 1 (b.normed volume) := bd
  have z (y) (h : y ∉ Metric.closedBall 0 2) : b.normed volume y = 0 := image_eq_zero_of_notMem_tsupport (by rwa [b.tsupport_normed_eq])
  refine ⟨fun p => ∫ y, b.normed volume y * f (p.2 - p.1 • y), ?_, by simp [integral_mul_const, b.integral_normed], fun e he x hx => ?_, fun e he => ?_⟩
  --> ⊢ ContDiff ℝ 1 fun p => ∫ (y : Space), b.normed volume y * f (p.2 - p.1 • y)
  · have := contDiffOn_convolution_left_with_param_comp (μ := volume) (n := 1) (ContinuousLinearMap.mul ℝ ℝ) (v := fun _ => (0:Space)) (f := fun _ => 1)
      (g := fun (p : ℝ × Space) y => b.normed volume y * f (p.2 - p.1 • y)) contDiffOn_const isOpen_univ (isCompact_closedBall 0 2) (fun _ y _ h => by simp [z y h]) (locallyIntegrable_const _)
      (ContDiff.contDiffOn (by show ContDiff ℝ 1 fun p : (ℝ × Space) × Space => b.normed volume p.2 * f (p.1.2 - p.1.1 • p.2); fun_prop))
    --> this : ContDiffOn ℝ (↑1) (fun x => convolution (fun y => b.normed volume y * f (x.2 - x.1 • y)) (fun x => 1) (ContinuousLinearMap.mul ℝ ℝ) volume 0) univ
    simpa [convolution, contDiffOn_univ] using this
  --> e : ℝ;  he : e ∈ Icc 0 1;  x : Space;  hx : R + 2 < ‖x‖
  --> ⊢ (fun p => ∫ (y : Space), b.normed volume y * f (p.2 - p.1 • y)) (e, x) = 0
  · refine integral_eq_zero_of_ae (.of_forall fun y => ?_)
    --> y : Space  ⊢ (fun y => b.normed volume y * f ((e, x).2 - (e, x).1 • y)) y = 0 y
    by_cases hy : ‖y‖ ≤ 2
    --> hy : ‖y‖ ≤ 2
    · refine mul_eq_zero_of_right _ (h _ ?_)
      --> ⊢ R < ‖(e, x).2 - (e, x).1 • y‖
      have := norm_sub_norm_le x (e • y); rw [norm_smul, norm_of_nonneg he.1] at this; dsimp only; /-> this : ‖x‖ - e * ‖y‖ ≤ ‖x - e • y‖  ⊢ R < ‖x - e • y‖ -/ nlinarith [he.1, he.2]
    --> hy : ¬‖y‖ ≤ 2
    · simp [z y (by simpa using hy)]
  --> e : ℝ;  he : 0 < e
  --> ⊢ ContDiff ℝ ↑⊤ fun x => (fun p => ∫ (y : Space), b.normed volume y * f (p.2 - p.1 • y)) (e, x)
  · have := (b.hasCompactSupport_normed (μ := volume) |>.comp_smul (inv_ne_zero he.ne')).contDiff_convolution_left (n := ⊤) (μ := volume) (ContinuousLinearMap.mul ℝ ℝ) (bd.comp (by fun_prop)) d.continuous.locallyIntegrable
    --> this : ContDiff ℝ (↑⊤) (convolution (fun x => b.normed volume (e⁻¹ • x)) f (ContinuousLinearMap.mul ℝ ℝ) volume)
    convert this.const_smul (e^2)⁻¹ using 2 with x
    --> x : Space
    --> ⊢ … = (e ^ 2)⁻¹ • convolution (fun x => b.normed volume (e⁻¹ • x)) f (ContinuousLinearMap.mul ℝ ℝ) volume x
    simpa [convolution, he.ne'] using Measure.integral_comp_smul volume (fun y => b.normed volume (e⁻¹ • y) * f (x - y)) e
def VV {N} (n) (x : Conf N) := coulomb n x + ∑ i, moire (x i)
lemma VV_ible (n) {f : Conf N → ℝ} (c : Continuous f) (k : HasCompactSupport f) : Integrable fun x => VV n x * f x := by
  simp only [VV, add_mul]; /-> ⊢ Integrable (fun x => coulomb n x * f x + (∑ i, moire (x i)) * f x) volume -/ exact (coul_exp n c k).1.add (cc_ible c k)
lemma contI (V : Conf N → ℝ) (hV : ∀ {f : Conf N → ℝ}, Continuous f → HasCompactSupport f → Integrable fun x => V x * f x) (F : ℝ → Conf N → ℝ) (c : Continuous fun p : ℝ × Conf N => F p.1 p.2) (R)
    (h : ∀ e ∈ Icc (0:ℝ) 1, ∀ x ∉ Metric.closedBall 0 R, F e x = 0) : ContinuousOn (fun e => ∫ x, V x * F e x) (Icc 0 1) := by
  have K := isCompact_closedBall (0 : Conf N) R
  --> K : IsCompact (Metric.closedBall 0 R)
  obtain ⟨M, hM⟩ := ((isCompact_Icc (a := (0:ℝ)) (b := 1)).prod K).exists_bound_of_continuousOn c.continuousOn
  --> M : ℝ;  hM : ∀ x ∈ Icc 0 1 ×ˢ Metric.closedBall 0 R, ‖F x.1 x.2‖ ≤ M
  obtain ⟨g, g1, -, gk, -⟩ := exists_continuous_one_zero_of_isCompact K isClosed_empty (by simp)
  --> g : C(Conf N, ℝ);  g1 : EqOn (⇑g) 1 (Metric.closedBall 0 R);  gk : HasCompactSupport ⇑g
  refine continuousOn_of_dominated (fun e he => (hV (by fun_prop) (.intro K (h e he))).1) (fun e he => .of_forall fun x => ?_) ((hV g.continuous gk).norm.mul_const |M|) (.of_forall fun x => Continuous.continuousOn (by fun_prop))
  --> e : ℝ;  he : e ∈ Icc 0 1;  x : Conf N  ⊢ ‖V x * F e x‖ ≤ ‖V x * g x‖ * |M|
  by_cases hx : x ∈ Metric.closedBall 0 R
  --> hx : x ∈ Metric.closedBall 0 R
  · simp [g1 hx]; gcongr _ * ?_; /-> ⊢ |F e x| ≤ |M| -/ exact (hM (e,x) ⟨he, hx⟩).trans (le_abs_self _)
  --> hx : x ∉ Metric.closedBall 0 R
  · simp [h e he x hx]; /-> ⊢ 0 ≤ |V x| * |g x| * |M| -/ positivity
lemma scal (V f : Conf N → ℝ) (B) (h : ∀ f, IsState N up f → B ≤ energy V f) (d : ContDiff ℝ (⊤:ℕ∞) f) (k : HasCompactSupport f)
    (a : ∀ i j : Fin N, i ≠ j → (i.val < up ↔ j.val < up) → ∀ x, f (x ∘ Equiv.swap i j) = -f x) (p : 0 < ∫ x, f x ^ 2) : B * ∫ x, f x ^ 2 ≤ energy V f := by
  obtain ⟨c, hc⟩ : ∃ c : ℝ, c^2 = (∫ x, f x ^ 2)⁻¹ := ⟨_, sq_sqrt (by positivity)⟩
  have := h (fun x => c * f x) ⟨by fun_prop, k.mul_left, fun i j h e x => by simp [a i j h e], by simp [mul_pow, integral_const_mul, hc, p.ne']⟩
  --> this : B ≤ energy V fun x => c * f x
  rw [← le_div_iff₀ p]; refine this.trans_eq ?_
  --> ⊢ (energy V fun x => c * f x) = energy V f / ∫ (x : Conf N), f x ^ 2
  simp only [energy, kinetic, fderiv_const_mul (d.differentiable (by simp) _), ContinuousLinearMap.smul_apply, smul_eq_mul, mul_pow, ← Finset.mul_sum, mul_left_comm (V _), integral_const_mul, hc]; /-> ⊢ 1 / 2 * ((∫ (x : Conf N), f x ^ 2)⁻¹ * ∫ (a : Fin N → Space), ∑ i, ∑ i_1, (fderiv ℝ f a) (Pi.single i (EuclideanSpace.single i_1 1)) ^ 2) + (∫ (x : Conf N), f x ^ 2)⁻¹ * ∫ (a : Fin N → Space), V a * f a ^ 2 = ((1 / 2 * ∫ (x : Fin N → Space), ∑ i, ∑ k, (fderiv ℝ f x) (Pi.single i (EuclideanSpace.single k 1)) ^ 2) + ∫ (x : Fin N → Space), V x * f x ^ 2) / ∫ (x : Conf N), f x ^ 2 -/ ring
include H in
lemma ON.var (n B) (h : ∀ f, IsState N up f → B ≤ energy (VV n) f) (p : 0 < ∫ x, ψ x ^ 2) : B * ∫ x, ψ x ^ 2 ≤ energy (VV n) ψ := by
  obtain ⟨R, R0, hR⟩ := H.R
  --> R : ℝ;  R0 : 0 ≤ R;  hR : ∀ (a : Fin N) (x : Space), R < ‖x‖ → φ a x = 0
  choose F d z s i using fun a => moll _ (H.d a) R (hR a)
  --> F : Fin N → ℝ × Space → ℝ;  d : ∀ (a : Fin N), ContDiff ℝ 1 (F a)
  --> z : ∀ (a : Fin N) (x : Space), F a (0, x) = φ a x
  --> s : ∀ (a : Fin N), ∀ e ∈ Icc 0 1, ∀ (x : Space), R + 2 < ‖x‖ → F a (e, x) = 0
  --> i : ∀ (a : Fin N) (e : ℝ), 0 < e → ContDiff ℝ ↑⊤ fun x => F a (e, x)
  let P (e : ℝ) := SD up fun _ a x => F a (e, x)
  have D : ContDiff ℝ 1 fun p : ℝ × Conf N => P p.1 p.2 := by simp only [P, SD]; /-> ⊢ ContDiff ℝ 1 fun p => ∑ σ, sgn ↑σ * ∏ i, F (↑σ i) (p.1, p.2 i) -/ fun_prop
  have S (e) (he : e ∈ Icc (0:ℝ) 1) : tsupport (P e) ⊆ Metric.closedBall 0 (R+2) := SD_supp up _ (R+2) (by linarith) fun a => s a e he
  have Z (e) (he : e ∈ Icc (0:ℝ) 1) (x) (h : x ∉ Metric.closedBall 0 (R+2)) : P e x ^ 2 = 0 := by simp [image_eq_zero_of_notMem_tsupport fun a => h (S e he a)]
  have c1 := contI (fun _ => 1) (cc_ible · ·) (fun e x => P e x ^ 2) (D.continuous.pow 2) _ Z
  --> c1 : ContinuousOn (fun e => ∫ (x : Conf N), 1 * P e x ^ 2) (Icc 0 1)
  have c2 := contI _ (VV_ible n) (fun e x => P e x ^ 2) (D.continuous.pow 2) _ Z
  --> c2 : ContinuousOn (fun e => ∫ (x : Conf N), VV n x * P e x ^ 2) (Icc 0 1)
  have : Continuous fun p : ℝ × Conf N => fderiv ℝ (P p.1) p.2 := Continuous.fderiv_one (f := fun p : ℝ × Conf N => P p.1) (D.comp (f := fun p : (ℝ × Conf N) × Conf N => (p.1.1, p.2)) (by fun_prop)) continuous_snd
  have c3 := contI (fun _ => 1) (cc_ible · ·) (fun e x => ∑ i, ∑ k, fderiv ℝ (P e) x (Pi.single i (EuclideanSpace.single k 1)) ^ 2)
    (continuous_finsetSum _ fun _ _ => continuous_finsetSum _ fun _ _ => (this.clm_apply continuous_const).pow 2) (R+2) fun e he x h => by simp [fderiv_of_notMem_tsupport ℝ fun a => h (S e he a)]
  --> c3 : ContinuousOn (fun e => ∫ (x : Conf N), 1 * ∑ i, ∑ k, (fderiv ℝ (P e) x) (Pi.single i (EuclideanSpace.single k 1)) ^ 2) (Icc 0 1)
  simp only [one_mul] at c1 c3
  --> c1 : ContinuousOn (fun e => ∫ (x : Conf N), P e x ^ 2) (Icc 0 1)
  --> c3 : ContinuousOn (fun e => ∫ (x : Conf N), …) (Icc 0 1)
  have L {f : ℝ → ℝ} (c : ContinuousOn f (Icc 0 1)) := ((c 0 (by simp)).mono Ioc_subset_Icc_self).tendsto
  --> L : ∀ {f : ℝ → ℝ}, ContinuousOn f (Icc 0 1) → Tendsto f (𝓝[Ioc 0 1] 0) (𝓝 (f 0))
  have := left_nhdsWithin_Ioc_neBot (zero_lt_one' ℝ)
  --> this : (𝓝[Ioc 0 1] 0).NeBot
  have e : ψ = P 0 := by simp [P, z]
  rw [e] at p ⊢
  --> p : 0 < ∫ (x : Conf N), P 0 x ^ 2  ⊢ B * ∫ (x : Conf N), P 0 x ^ 2 ≤ energy (VV n) (P 0)
  refine le_of_tendsto_of_tendsto ((L c1).const_mul B) (((L c3).const_mul _).add (L c2)) ?_
  --> ⊢ (fun x => B * ∫ (x_1 : Conf N), P x x_1 ^ 2) ≤ᶠ[𝓝[Ioc 0 1] 0] fun x => (1 / 2 * ∫ (x_1 : Conf N), ∑ i, ∑ k, (fderiv ℝ (P x) x_1) (Pi.single i (EuclideanSpace.single k 1)) ^ 2) + ∫ (x_1 : Conf N), VV n x_1 * P x x_1 ^ 2
  filter_upwards [self_mem_nhdsWithin, (L c1).eventually_const_lt p] with e he p
  --> e : ℝ;  he : e ∈ Ioc 0 1;  p : 0 < ∫ (x : Conf N), P e x ^ 2
  --> ⊢ B * ∫ (x : Conf N), P e x ^ 2 ≤ (1 / 2 * ∫ (x : Conf N), ∑ i, ∑ k, (fderiv ℝ (P e) x) … ^ 2) + ∫ (x : Conf N), VV n x * P e x ^ 2
  refine scal up _ (P e) B h ?_ ((isCompact_closedBall _ _).of_isClosed_subset isClosed_closure (S e (Ioc_subset_Icc_self he))) (SD_anti up _) p
  --> ⊢ ContDiff ℝ (↑⊤) (P e)
  exact .sum fun σ _ => contDiff_const.mul (contDiff_prod fun j _ => (i _ e he.1).comp (f := fun x : Conf N => x j) (by fun_prop))
include H in
lemma ON.main (n B) (h : ∀ f, IsState N up f → B ≤ energy (VV n) f) (p : 0 < N) (μ : Fin N → Measure Space) [∀ a, IsFiniteMeasure (μ a)] (hμ : ∀ a (f : Space → ℝ), ∫ x, f x * φ a x ^ 2 = ∫ x, f x ∂μ a)
    (E : ℝ → ℝ) (I : IntegrableOn E (Ioi 0)) (hE : ∀ t, 0 < t → (∑ a, ∑ b, en t (μ a) (μ b) - ∑ a, en t (μ a) (μ a)) / 2 - ∑ a, en t (μ a) (bg n) + en t (bg n) (bg n) / 2 ≤ E t) :
    B ≤ ∑ a, (∑ k, ∫ x, pd (φ a) k x ^ 2) / 2 + (2 / √π * (∫ t in Ioi 0, E t) + ∑ a, ∫ x, moire x * φ a x ^ 2) := by
  have e : ∫ x, ψ x ^ 2 = CG N up := by simpa [sq, H.o, CG] using H.one up (fun _ => 1) (by fun_prop) ⟨0, p⟩
  have C := @CG_pos N up
  --> C : 0 < CG N up
  have a := H.var up n B h (e ▸ C)
  --> a : B * ∫ (x : Conf N), SD up (fun x => φ) x ^ 2 ≤ energy (VV n) (SD up fun x => φ)
  have b := coul_exp n (H.C2 up) (H.K2 up)
  --> b : Integrable (fun x => coulomb n x * SD up (fun x => φ) x ^ 2) volume ∧ ∫ (x : Fin N → Space), coulomb n x * SD up (fun x => φ) x ^ 2 = 2 / √π * ∫ (t : ℝ) in Ioi 0, ∫ (x : Conf N), _root_.ct n t x * SD up (fun x => φ) x ^ 2
  simp only [energy, VV, add_mul] at a
  --> a : … ≤ kinetic (SD up fun x => φ) + ∫ (x : Fin N → Space), coulomb n x * SD up (fun x => φ) x ^ 2 + (∑ i, moire (x i)) * SD up (fun x => φ) x ^ 2
  rw [e, H.kin, integral_add b.1 (cc_ible (H.C2 up) (H.K2 up)), b.2, H.sum up _ moire_cont, mul_comm] at a
  --> a : CG N up * B ≤ CG N up * ∑ a, (∑ k, ∫ (x : Space), pd (φ a) k x ^ 2) / 2 + ((2 / √π * ∫ (t : ℝ) in Ioi 0, ∫ (x : Conf N), _root_.ct n t x * SD up (fun x => φ) x ^ 2) + CG N up * ∑ a, ∫ (x : Space), moire x * φ a x ^ 2)
  refine le_of_mul_le_mul_left (a.trans ?_) C
  --> ⊢ CG N up * … + ((2 / √π * ∫ (t : ℝ) in Ioi 0, ∫ (x : Conf N), _root_.ct n t x * SD up (fun x => φ) x ^ 2) + CG N up * …) ≤ CG N up * (∑ a, (∑ k, ∫ (x : Space), pd (φ a) k x ^ 2) / 2 + ((2 / √π * ∫ (t : ℝ) in Ioi 0, E t) + ∑ a, ∫ (x : Space), moire x * φ a x ^ 2))
  rw [mul_add, mul_add, mul_left_comm, ← integral_const_mul (CG N up)]
  --> ⊢ … ≤ CG N up * … + ((2 / √π * ∫ (a : ℝ) in Ioi 0, CG N up * E a) + CG N up * …)
  gcongr _ + (_ * ?_ + _)
  --> ⊢ … ≤ ∫ (a : ℝ) in Ioi 0, CG N up * E a
  refine integral_mono_ae (ct_prod n (H.C2 up) (H.K2 up)).integral_prod_left (I.const_mul _) (aeI fun t ht => (H.ct up μ hμ ht n).trans ?_)
  --> t : ℝ;  ht : 0 < t
  --> ⊢ CG N up * ((∑ a, ∑ b, en t (μ a) (μ b) - ∑ a, en t (μ a) (μ a)) / 2 - ∑ a, en t (μ a) (bg n)) + en t (bg n) (bg n) / 2 * ∫ (x : Conf N), SD up (fun x => φ) x ^ 2 ≤ (fun a => CG N up * E a) t
  rw [e]; /-> ⊢ … + en t (bg n) (bg n) / 2 * CG N up ≤ (fun a => CG N up * E a) t -/ nlinarith [hE t ht]
end Sl
end
end

section
open MeasureTheory Real Set Filter Topology
noncomputable section
namespace Sl
def site (r : Fin 2 → ℤ) : Space := Em fun k => r k
def flo (s : Fin 2 → ℝ) : Fin 2 → ℤ := fun k => ⌊s k⌋
lemma site_sub (a b) : site (a - b) = site a - site b := by simp [site, Em, sub_smul]
@[fun_prop] lemma flo_meas : Measurable fun s => site (flo s) := (measurable_of_countable site).comp (measurable_pi_lambda _ fun k => (measurable_pi_apply k).floor)
lemma flo_le (s) : ‖site (flo s) - Em s‖ ≤ ∑ k, ‖edge k‖ := by
  simp only [site, Em, ← Finset.sum_sub_distrib, ← sub_smul, flo]
  --> ⊢ ‖∑ x, (↑⌊s x⌋ - s x) • edge x‖ ≤ ∑ k, ‖edge k‖
  refine norm_sum_le_of_le _ fun k _ => ?_
  --> k : Fin 2;  x✝ : k ∈ Finset.univ  ⊢ ‖(↑⌊s k⌋ - s k) • edge k‖ ≤ ‖edge k‖
  rw [norm_smul]; /-> ⊢ ‖↑⌊s k⌋ - s k‖ * ‖edge k‖ ≤ ‖edge k‖ -/ refine mul_le_of_le_one_left (norm_nonneg _) (abs_le.2 ⟨?_, ?_⟩) <;> linarith [Int.floor_le (s k), Int.lt_floor_add_one (s k)]
lemma label (n) (hn : Even n) (p : 0 < n) : ∃ l : Fin (n^2) → Fin 2 → ℤ, l.Injective ∧ (∀ a b : Fin (n^2), (a.val < n^2/2 ↔ b.val < n^2/2) → Even (l a 1 - l b 1)) ∧
    ∀ f : (Fin 2 → ℤ) → ℝ, ∫ s in box n, f (flo s) = ∑ a, f (l a) := by
  obtain ⟨m, hm⟩ := hn
  --> m : ℕ;  hm : n = m + m
  have q (a : Fin (n^2)) : a.val / n < n := Nat.div_lt_of_lt_mul (by linarith [a.2])
  have h (a : ℕ) : a < n^2/2 ↔ a / n < m := by rw [Nat.div_lt_iff_lt_mul p, show n^2 = 2*(m*n) by rw [hm]; ring]; /-> ⊢ a < 2 * (m * n) / 2 ↔ a < m * n -/ simp
  let w (q : ℕ) : ℤ := if q < m then 2*q else 2*(q-m)+1
  let l (a : Fin (n^2)) : Fin 2 → ℤ := ![(a.val % n : ℕ), w (a.val / n)]
  have i : l.Injective := fun a b e => by
    --> a b : Fin (n ^ 2);  e : l a = l b  ⊢ a = b
    simp only [l, Matrix.vecCons_inj, Nat.cast_inj] at e
    --> e : ↑a % n = ↑b % n ∧ w (↑a / n) = w (↑b / n) ∧ True
    have : w.Injective := fun a b => by simp only [w]; /-> e : ↑a✝ % n = ↑b✝ % n ∧ w (↑a✝ / n) = w (↑b✝ / n) ∧ True;  a b : ℕ  ⊢ ((if a < m then 2 * ↑a else 2 * (↑a - ↑m) + 1) = if b < m then 2 * ↑b else 2 * (↑b - ↑m) + 1) → a = b -/ split_ifs <;> omega
    exact Fin.ext (Nat.ext_div_mod (this e.2.1) e.1)
  refine ⟨l, i, fun a b => ?_, fun f => ?_⟩
  --> a b : Fin (n ^ 2)  ⊢ (↑a < n ^ 2 / 2 ↔ ↑b < n ^ 2 / 2) → Even (l a 1 - l b 1)
  · simp only [h, l, Matrix.cons_val_one, Matrix.cons_val_zero, Int.even_iff]
    --> ⊢ (↑a / n < m ↔ ↑b / n < m) → (w (↑a / n) - w (↑b / n)) % 2 = 0
    generalize a.val / n = x; generalize b.val / n = y; simp only [w]; /-> x y : ℕ  ⊢ (x < m ↔ y < m) → ((if x < m then 2 * ↑x else 2 * (↑x - ↑m) + 1) - if y < m then 2 * ↑y else 2 * (↑y - ↑m) + 1) % 2 = 0 -/ split_ifs <;> omega
  --> f : (Fin 2 → ℤ) → ℝ
  have r : Finset.univ.image l = Fintype.piFinset fun _ => Finset.Ico 0 (n:ℤ) := by
    refine Finset.eq_of_subset_of_card_le (Finset.image_subset_iff.2 fun a _ => ?_) (by simp [Finset.card_image_of_injective _ i])
    --> a : Fin (n ^ 2);  x✝ : a ∈ Finset.univ  ⊢ l a ∈ Fintype.piFinset fun x => Finset.Ico 0 ↑n
    have := q a; have := Nat.mod_lt a.val p
    --> this✝ : ↑a / n < n;  this : ↑a % n < n
    simp only [l]; generalize a.val / n = x at *; generalize a.val % n = y at *
    --> x : ℕ;  this✝ : x < n;  y : ℕ;  this : y < n
    --> ⊢ ![↑y, w x] ∈ Fintype.piFinset fun x => Finset.Ico 0 ↑n
    simp [w]; /-> ⊢ y < n ∧ (0 ≤ if x < m then 2 * ↑x else 2 * (↑x - ↑m) + 1) ∧ (if x < m then 2 * ↑x else 2 * (↑x - ↑m) + 1) < ↑n -/ split_ifs <;> omega
  --> r : Finset.image l Finset.univ = Fintype.piFinset fun x => Finset.Ico 0 ↑n
  have c (r) : flo ⁻¹' {r} = univ.pi fun k => Ico (r k : ℝ) (r k + 1) := by ext; /-> x✝ : Fin 2 → ℝ  ⊢ x✝ ∈ flo ⁻¹' {r} ↔ x✝ ∈ univ.pi fun k => Ico (↑(r k)) (↑(r k) + 1) -/ simp [funext_iff, flo, Int.floor_eq_iff]
  have M (r) : MeasurableSet (flo ⁻¹' {r}) := c r ▸ .univ_pi fun _ => measurableSet_Ico
  have V (r) : volume (flo ⁻¹' {r}) = 1 := by simp [c, volume_pi_Ico]
  have u : (univ.pi fun _ : Fin 2 => Ico (0:ℝ) n) = ⋃ a, flo ⁻¹' {l a} := by
    ext s; have := (Finset.ext_iff.1 r (flo s)).symm
    --> s : Fin 2 → ℝ
    --> this : (flo s ∈ Fintype.piFinset fun x => Finset.Ico 0 ↑n) ↔ flo s ∈ Finset.image l Finset.univ
    --> ⊢ (s ∈ univ.pi fun x => Ico 0 ↑n) ↔ s ∈ ⋃ a, flo ⁻¹' {l a}
    simpa [flo, Int.floor_nonneg, Int.floor_lt, eq_comm] using this
  --> u : (univ.pi fun x => Ico 0 ↑n) = ⋃ a, flo ⁻¹' {l a}
  have e (r) : EqOn (fun _ => f r) (fun s => f (flo s)) (flo ⁻¹' {r}) := fun s h => by simp at h; /-> r : Fin 2 → ℤ;  s : Fin 2 → ℝ;  h : flo s = r  ⊢ (fun x => f r) s = (fun s => f (flo s)) s -/ simp [h]
  --> e : ∀ (r : Fin 2 → ℤ), EqOn (fun x => f r) (fun s => f (flo s)) (flo ⁻¹' {r})
  rw [← setIntegral_congr_set (s := univ.pi fun _ : Fin 2 => Ico (0:ℝ) n) (by exact Measure.univ_pi_Ico_ae_eq_Icc), u,
    integral_iUnion_fintype (fun _ => M _) (fun a b h => Disjoint.preimage _ (by simpa using i.ne h)) fun a => (integrableOn_const (by simp [V])).congr_fun (e _) (M _)]
  --> ⊢ ∑ i, ∫ (x : Fin 2 → ℝ) in flo ⁻¹' {l i}, f (flo x) ∂volume = ∑ a, f (l a)
  simp [← setIntegral_congr_fun (M _) (e _), Measure.real, V]
lemma ga_diff {t D} (h : 0 < t) (h1 : t ≤ 1) (u v) (d : ‖u - v‖ ≤ D) : |ga (√2*t) u - ga (√2*t) v| ≤ exp (20*D^2) * t * ga t v := by
  have D0 := (norm_nonneg _).trans d
  --> D0 : 0 ≤ D
  have a := (abs_norm_sub_norm_le u v).trans d
  --> a : |‖u‖ - ‖v‖| ≤ D
  have e (y : ℝ) : |exp y - 1| ≤ |y| * exp |y| := by
    have := Complex.norm_exp_sub_sum_le_norm_mul_exp y 1; simp at this; /-> this : ‖Complex.exp ↑y - 1‖ ≤ |y| * rexp |y| -/ exact_mod_cast this
  set Y := 2*D*(2*t*‖v‖+D) with hY
  have b : |2*t*(‖v‖-‖u‖)*(t*(‖v‖+‖u‖))| ≤ t * Y := by
    rw [abs_mul, abs_mul, abs_of_pos (by positivity), abs_sub_comm, abs_of_nonneg (a := t*_) (by positivity)]
    --> ⊢ 2 * t * |‖u‖ - ‖v‖| * (t * (‖v‖ + ‖u‖)) ≤ t * Y
    trans 2*t*D*(2*t*‖v‖+D); swap; /-> ⊢ 2 * t * D * (2 * t * ‖v‖ + D) ≤ t * Y -/ · rw [hY]; /-> ⊢ 2 * t * D * (2 * t * ‖v‖ + D) ≤ t * (2 * D * (2 * t * ‖v‖ + D)) -/ linarith
    --> ⊢ 2 * t * |‖u‖ - ‖v‖| * (t * (‖v‖ + ‖u‖)) ≤ 2 * t * D * (2 * t * ‖v‖ + D)
    gcongr; /-> ⊢ t * (‖v‖ + ‖u‖) ≤ 2 * t * ‖v‖ + D -/ nlinarith [(abs_le.1 a).2]
  have c : t * Y ≤ Y := mul_le_of_le_one_left (by positivity) h1
  have y : Y ≤ exp Y := by linarith [add_one_le_exp Y]
  rw [show ga (√2*t) u = exp (2*t*(‖v‖-‖u‖)*(t*(‖v‖+‖u‖))) * ga (√2*t) v by simp only [ga, ← exp_add, s2t]; ring_nf, ← sub_one_mul, abs_mul, ga_abs]
  --> ⊢ |rexp (2 * t * (‖v‖ - ‖u‖) * (t * (‖v‖ + ‖u‖))) - 1| * ga (√2 * t) v ≤ rexp (20 * D ^ 2) * t * ga t v
  have := ga_pos (√2*t) v
  --> this : 0 < ga (√2 * t) v
  trans t * exp Y * exp Y * ga (√2*t) v
  --> ⊢ |rexp (2 * t * (‖v‖ - ‖u‖) * (t * (‖v‖ + ‖u‖))) - 1| * ga (√2 * t) v ≤ t * rexp Y * rexp Y * ga (√2 * t) v
  · gcongr; refine (e _).trans ?_; gcongr; /-> ⊢ |2 * t * (‖v‖ - ‖u‖) * (t * (‖v‖ + ‖u‖))| ≤ t * rexp Y -/ exacts [b.trans (by gcongr), b.trans c]
  --> ⊢ t * rexp Y * rexp Y * ga (√2 * t) v ≤ rexp (20 * D ^ 2) * t * ga t v
  simp only [mul_comm _ t, mul_assoc t]; gcongr t * ?_
  --> ⊢ rexp Y * rexp Y * ga (t * √2) v ≤ rexp (20 * D ^ 2) * ga t v
  simp only [ga, ← exp_add, exp_le_exp, mul_pow, hY]; simp; /-> ⊢ 2 * D * (2 * t * ‖v‖ + D) + 2 * D * (2 * t * ‖v‖ + D) + -(t ^ 2 * 2 * ‖v‖ ^ 2) + t ^ 2 * ‖v‖ ^ 2 ≤ 20 * D ^ 2 -/ nlinarith [sq_nonneg (t*‖v‖-4*D)]
variable (ν : Measure Space) [IsProbabilityMeasure ν]
abbrev sh (r : Fin 2 → ℤ) := ν.map (· + site r)
lemma sh_int (r) (f : Space → ℝ) : ∫ x, f x ∂sh ν r = ∫ x, f (x + site r) ∂ν := (measurableEmbedding_addRight _).integral_map f
lemma sh_en (t a b) : en t (sh ν a) (sh ν b) = en t ν (sh ν (b - a)) := by
  simp only [en, pt, sh_int]; simp only [site_sub]; congr! 5; /-> x✝¹ x✝ : Space  ⊢ x✝¹ + site a - (x✝ + site b) = x✝¹ - (x✝ + (site b - site a)) -/ abel
lemma pt_sum {N} (t) (μ : Fin N → Measure Space) [∀ a, IsFiniteMeasure (μ a)] (x) : pt t (∑ a, μ a) x = ∑ a, pt t (μ a) x :=
  integral_finsetSum_measure fun _ _ => bdd_ible 1 (by simp [ga_le])
lemma en_sum {N} (t) (μ : Fin N → Measure Space) [∀ a, IsFiniteMeasure (μ a)] (ν) [IsFiniteMeasure ν] : en t (∑ a, μ a) ν = ∑ a, en t (μ a) ν :=
  integral_finsetSum_measure fun _ _ => bdd_ible (ν.real univ) (by simp [pt_le])
lemma en_sum' {N} (t) (μ : Fin N → Measure Space) [∀ a, IsFiniteMeasure (μ a)] (ν) [IsFiniteMeasure ν] : en t ν (∑ a, μ a) = ∑ a, en t ν (μ a) := by
  simp only [en, pt_sum]; /-> ⊢ ∫ (x : Space), ∑ a, pt t (μ a) x ∂ν = ∑ a, ∫ (x : Space), pt t (μ a) x ∂ν -/ exact integral_finsetSum _ fun a _ => bdd_ible ((μ a).real univ) (by simp [pt_le])
def eb (n t) := ∫ x, (∫ s in box n, pt t (bg n) (x + site (flo s))) ∂ν
lemma eb_lim {t} (h : 0 < t) : Tendsto (fun n : ℕ => eb ν n t / n^2) atTop (𝓝 (rho * π / t^2)) := by
  have := rho_pos
  --> this : 0 < rho
  have := tendsto_integral_of_dominated_convergence (μ := ν) (F := fun n x => (∫ s in box n, pt t (bg n) (x + site (flo s))) / n^2) (f := fun _ => rho * π / t^2) (fun _ => rho * π / t^2)
    (fun n => ((Measurable.stronglyMeasurable (f := fun p : Space × _ => pt t (bg n) (p.1 + site (flo p.2))) ((pt_meas _).comp (measurable_const.prodMk (measurable_fst.add (flo_meas.comp measurable_snd))))).integral_prod_right'.measurable.div_const _).aestronglyMeasurable) (integrable_const _)
    (fun n => .of_forall fun x => by
      --> n : ℕ;  x : Space
      --> ⊢ ‖(∫ (s : Fin 2 → ℝ) in box n, pt t (bg n) (x + site (flo s))) / ↑n ^ 2‖ ≤ rho * π / t ^ 2
      rw [norm_div]; /-> ⊢ ‖∫ (s : Fin 2 → ℝ) in box n, pt t (bg n) (x + site (flo s))‖ / ‖↑n ^ 2‖ ≤ rho * π / t ^ 2 -/ refine div_le_of_le_mul₀ (by positivity) (by positivity) ((norm_integral_le_of_norm_le_const (C := rho*π/t^2) ?_).trans ?_) <;> simp [bg_le h])
    (.of_forall fun x => bg_avg h _ (flo_meas.const_add x) _ fun s => by rw [add_sub_assoc]; /-> x : Space;  s : Fin 2 → ℝ  ⊢ ‖x + (site (flo s) - Em s)‖ ≤ ?m.293 x -/ exact norm_add_le_of_le le_rfl (flo_le s))
  --> this : Tendsto (fun n => ∫ (a : Space), (∫ (s : Fin 2 → ℝ) in box n, pt t (bg n) (a + site (flo s))) / ↑n ^ 2 ∂ν) atTop (𝓝 (∫ (a : Space), rho * π / t ^ 2 ∂ν))
  rwa [integral_const, probReal_univ, one_smul, funext fun _ => integral_div ..] at this
lemma small (hν : ∀ᵐ x ∂ν, ‖x‖ ≤ 25) : ∃ C, 0 ≤ C ∧ ∀ n (l : Fin (n^2) → Fin 2 → ℤ), (∀ f : (Fin 2 → ℤ) → ℝ, ∫ s in box n, f (flo s) = ∑ a, f (l a)) → ∀ t, 0 < t → t ≤ 1 →
    en t (∑ a, sh ν (l a)) (∑ a, sh ν (l a)) - 2 * en t (∑ a, sh ν (l a)) (bg n) + en t (bg n) (bg n) ≤ C * n^2 := by
  set C := exp (20*(25+∑ k, ‖edge k‖)^2)
  have := rho_pos
  --> this : 0 < rho
  refine ⟨4*C^2*rho*π, by positivity, fun n l hl t h h1 => ?_⟩
  --> n : ℕ;  l : Fin (n ^ 2) → Fin 2 → ℤ
  --> hl : ∀ (f : (Fin 2 → ℤ) → ℝ), ∫ (s : Fin 2 → ℝ) in box n, f (flo s) = ∑ a, f (l a);  t : ℝ;  h : 0 < t
  --> h1 : t ≤ 1  ⊢ … ≤ 4 * C ^ 2 * rho * π * ↑n ^ 2
  have a (z) : |pt (√2*t) (∑ a, sh ν (l a)) z - pt (√2*t) (bg n) z| ≤ C * t * pt t (bg n) z := by
    have e (r) : pt (√2*t) (sh ν r) z = pt (√2*t) ν (z - site r) := by simp only [pt, sh_int, sub_sub, add_comm]
    rw [pt_sum]; simp only [e]
    --> ⊢ |∑ x, pt (√2 * t) ν (z - site (l x)) - pt (√2 * t) (bg n) z| ≤ C * t * pt t (bg n) z
    rw [← hl fun r => pt _ ν (z - site r), pt, pt, bg_int _ _ (by fun_prop), bg_int _ _ (by fun_prop), ← integral_const_mul,
      ← integral_sub (bdd_ible (ν.real univ) (fun _ => by rw [pt_abs]; apply pt_le) (by exact (pt_meas _).comp (measurable_const.prodMk (flo_meas.const_sub z)))) (bdd_ible 1 (by simp [ga_le])), ← norm_eq_abs]
    --> ⊢ ‖∫ (a : Fin 2 → ℝ) in box n, pt (√2 * t) ν (z - site (flo a)) - ga (√2 * t) (z - Em a)‖ ≤ ∫ (a : Fin 2 → ℝ) in box n, C * t * ga t (z - Em a)
    refine norm_integral_le_of_norm_le (.const_mul (bdd_ible 1 (by simp [ga_le])) _) (.of_forall fun s => ?_)
    --> s : Fin 2 → ℝ
    --> ⊢ ‖pt (√2 * t) ν (z - site (flo s)) - ga (√2 * t) (z - Em s)‖ ≤ C * t * ga t (z - Em s)
    have := norm_integral_le_of_norm_le_const (f := fun x => ga (√2*t) (z - site (flo s) - x) - ga (√2*t) (z - Em s)) (hν.mono fun x hx => ga_diff h h1 _ _
      (le_of_eq_of_le (by rw [norm_sub_rev]; congr 1; abel) (norm_add_le_of_le hx (flo_le s))))
    --> this : ‖∫ (x : Space), ga (√2 * t) (z - site (flo s) - x) - ga (√2 * t) (z - Em s) ∂ν‖ ≤ rexp (20 * (25 + ∑ k, ‖edge k‖) ^ 2) * t * ga t (z - Em s) * ν.real univ
    rwa [integral_sub (bdd_ible 1 (by simp [ga_le])) (by simp), integral_const, probReal_univ, one_smul, mul_one] at this
  apply le_of_mul_le_mul_left (a := π / (2*t)^2) _ (by positivity)
  --> ⊢ π / (2 * t) ^ 2 * (… + en t (bg n) (bg n)) ≤ π / (2 * t) ^ 2 * (4 * C ^ 2 * rho * π * ↑n ^ 2)
  rw [← pt_sq _ _ h]
  --> ⊢ ∫ (z : Space), (pt (√2 * t) (∑ a, sh ν (l a)) z - pt (√2 * t) (bg n) z) ^ 2 ≤ …
  refine (integral_mono_of_nonneg (.of_forall fun _ => sq_nonneg _) ((pt_ible (bg n) h).const_mul ((C*t)^2*(rho*π/t^2))) (.of_forall fun z => ?_)).trans_eq ?_
  --> z : Space  ⊢ … ≤ (fun x => (C * t) ^ 2 * (rho * π / t ^ 2) * pt t (bg n) x) z
  · have := pt_nn t (bg n) z
    --> this : 0 ≤ pt t (bg n) z
    dsimp only; grw [← sq_abs, a z, ← bg_le h n z]; /-> ⊢ (C * t * pt t (bg n) z) ^ 2 ≤ (C * t) ^ 2 * pt t (bg n) z * pt t (bg n) z -/ linarith
  --> ⊢ ∫ (a : Space), (C * t) ^ 2 * (rho * π / t ^ 2) * pt t (bg n) a = …
  · rw [integral_const_mul, pt_int _ h, bg_vol]; field_simp; /-> ⊢ C ^ 2 * ↑n ^ 2 * 2 ^ 2 = C ^ 2 * ↑n ^ 2 * 4 -/ ring
lemma moire_per (x y : Space) (i j : ℤ) (a : y 0 = x 0 + (i + j) * (10.85 * √3) / 2) (b : y 1 = x 1 + (j - i) * 10.85 / 2) : moire y = moire x := by
  have w (u v) (k : ℤ) (h : u = v + k * (10.85 * √3) / 2) : wave u = wave v := by
    rw [wave, wave, h, eq_comm, ← cos_add_int_mul_two_pi _ k]; congr 1; field_simp; /-> ⊢ 2 * (4 ^ 2 * v + 10.85 * √3 + 4 * 10.85 * √3 * ↑k * 2) = 4 ^ 2 * (v * 2 + 10.85 * √3 * ↑k) + 10.85 * √3 * 2 -/ ring
  unfold moire; congrm _ * (?_ + ?_ + ?_)
  --> ⊢ wave (y.ofLp 0) = wave (x.ofLp 0)
  exacts [w _ _ (i+j) (by simp [a]), w _ _ (-i) (by simp [a, b]; ring), w _ _ (-j) (by simp [a, b]; /-> ⊢ (-(√3 * (x.ofLp 1 + (↑j - ↑i) * 10.85 / 2)) - (x.ofLp 0 + (↑i + ↑j) * (10.85 * √3) / 2)) / 2 = (-(√3 * x.ofLp 1) - x.ofLp 0) / 2 + -(↑j * (10.85 * √3)) / 2 -/ ring)]
theorem upper (φ : Space → ℝ) (d : ContDiff ℝ 1 φ) (hs : ∀ x, 25 < ‖x‖ → φ x = 0) (hν : ∀ᵐ x ∂ν, ‖x‖ ≤ 25) (hμ : ∀ f : Space → ℝ, ∫ x, f x * φ x ^ 2 = ∫ x, f x ∂ν)
    (o : ∀ r ≠ 0, Even (r 1) → ∫ x, φ x * φ (x - site r) = 0) (e : ℝ → ℝ) (I : IntegrableOn e (Ioi 0))
    (he : ∀ t, 0 < t → ∀ S : Finset _, ∑ r ∈ S, en t ν (sh ν r) - en t ν ν ≤ rho * π / t^2 + 2 * e t) (B) (hB : Claim B) :
    B ≤ (∑ k, ∫ x, pd φ k x ^ 2) / 2 + (∫ x, moire x ∂ν) + 2 / √π * ∫ t in Ioi 0, e t := by
  obtain ⟨n, hn, h⟩ : ∃ n : ℕ → ℕ, Tendsto n atTop atTop ∧ ∀ m, Even (n m) ∧ 0 < n m := ⟨fun m => 2*(m+1), tendsto_atTop_mono (by simp; omega) tendsto_id, by simp⟩
  choose l i ev hl using fun m => label (n m) (h m).1 (h m).2
  --> l : (m : ℕ) → Fin (n m ^ 2) → Fin 2 → ℤ;  i : ∀ (m : ℕ), Function.Injective (l m)
  --> ev : ∀ (m : ℕ) (a b : Fin (n m ^ 2)), (↑a < n m ^ 2 / 2 ↔ ↑b < n m ^ 2 / 2) → Even (l m a 1 - l m b 1)
  --> hl : ∀ (m : ℕ) (f : (Fin 2 → ℤ) → ℝ), ∫ (s : Fin 2 → ℝ) in box (n m), f (flo s) = ∑ a, f (l m a)
  have p (m) : (0:ℝ) < n m ^ 2 := by have := (h m).2; /-> this : 0 < n m -/ positivity
  let E (m t) := ((∑ a, ∑ b, en t (sh ν (l m a)) (sh ν (l m b)) - ∑ a, en t (sh ν (l m a)) (sh ν (l m a))) / 2 - ∑ a, en t (sh ν (l m a)) (bg (n m)) + en t (bg (n m)) (bg (n m)) / 2) / n m ^ 2
  have a (m t) (ht : 0 < t) : E m t ≤ e t + (rho * π / t^2 / 2 - eb ν (n m) t / n m ^ 2 + en t (bg (n m)) (bg (n m)) / n m ^ 2 / 2) := by
    have u := Finset.sum_le_sum (s := .univ) fun a _ => he t ht (Finset.univ.map ⟨fun b => l m b - l m a, sub_left_injective.comp (i m)⟩)
    --> u : ∑ i_1, (∑ r ∈ Finset.map { toFun := fun b => l m b - l m i_1, inj' := ⋯ } Finset.univ, en t ν (sh ν r) - en t ν ν) ≤ ∑ i, (rho * π / t ^ 2 + 2 * e t)
    have v : ∑ a, en t (sh ν (l m a)) (bg (n m)) = eb ν (n m) t := by
      simp only [eb, fun x => hl m fun r => pt t (bg (n m)) (x + site r), en, sh_int]
      --> ⊢ ∑ a, ∫ (x : Space), pt t (bg (n m)) (x + site (l m a)) ∂ν = ∫ (x : Space), ∑ a, pt t (bg (n m)) (x + site (l m a)) ∂ν
      exact (integral_finsetSum _ fun _ _ => bdd_ible (rho*π/t^2) (by simp [bg_le ht])).symm
    simp only [E, v, sh_en]; rw [div_le_iff₀ (p m)]
    --> ⊢ (∑ x, ∑ x_1, en t ν (sh ν (l m x_1 - l m x)) - ∑ x, en t ν (sh ν (l m x - l m x))) / 2 - eb ν (n m) t + en t (bg (n m)) (bg (n m)) / 2 ≤ (e t + …) * ↑(n m) ^ 2
    have z : sh ν 0 = ν := by simp [sh, site, Em]
    simp [z] at u ⊢
    --> u : ∑ x, ∑ x_1, en t ν (sh ν (l m x_1 - l m x)) ≤ ↑(n m) ^ 2 * (rho * π / t ^ 2) + ↑(n m) ^ 2 * (2 * e t) + ↑(n m) ^ 2 * en t ν ν
    --> ⊢ (… - ↑(n m) ^ 2 * en t ν ν) / 2 - eb ν (n m) t + en t (bg (n m)) (bg (n m)) / 2 ≤ …
    linarith [div_mul_cancel₀ (eb ν (n m) t) (p m).ne', div_mul_cancel₀ (en t (bg (n m)) (bg (n m))) (p m).ne']
  obtain ⟨C, C0, hC⟩ := small ν hν
  --> C : ℝ;  C0 : 0 ≤ C
  --> hC : ∀ (n : ℕ) (l : Fin (n ^ 2) → Fin 2 → ℤ), (∀ (f : (Fin 2 → ℤ) → ℝ), ∫ (s : Fin 2 → ℝ) in box n, f (flo s) = ∑ a, f (l a)) → ∀ (t : ℝ), 0 < t → t ≤ 1 → en t (∑ a, sh ν (l a)) (∑ a, sh ν (l a)) - 2 * en t (∑ a, sh ν (l a)) (bg n) + en t (bg n) (bg n) ≤ C * ↑n ^ 2
  have r := mul_pos rho_pos pi_pos
  --> r : 0 < rho * π
  have b (m) : ∀ᵐ t ∂volume.restrict (Ioi 0), ‖max (E m t) (e t)‖ ≤ |e t| + (C + 2*(rho*π)) * (1+t^2)⁻¹ := aeI fun t ht => by
    --> m : ℕ;  t : ℝ;  ht : 0 < t  ⊢ ‖max (E m t) (e t)‖ ≤ |e t| + (C + 2 * (rho * π)) * (1 + t ^ 2)⁻¹
    have : 0 ≤ (C + 2*(rho*π)) * (1+t^2)⁻¹ := by positivity
    have := le_abs_self (e t)
    --> this : e t ≤ |e t|
    refine abs_le.2 ⟨le_max_of_le_right (by linarith [neg_abs_le (e t)]), max_le ?_ (by linarith)⟩
    --> ⊢ E m t ≤ |e t| + (C + 2 * (rho * π)) * (1 + t ^ 2)⁻¹
    obtain h1 | h1 := le_total t 1
    --> h1 : t ≤ 1
    · have u := hC _ _ (hl m) t ht h1
      --> u : en t (∑ a, sh ν (l m a)) (∑ a, sh ν (l m a)) - 2 * en t (∑ a, sh ν (l m a)) (bg (n m)) + en t (bg (n m)) (bg (n m)) ≤ C * ↑(n m) ^ 2
      rw [en_sum, en_sum] at u; simp only [en_sum'] at u
      --> u : ∑ x, ∑ a, en t (sh ν (l m x)) (sh ν (l m a)) - 2 * ∑ a, en t (sh ν (l m a)) (bg (n m)) + en t (bg (n m)) (bg (n m)) ≤ C * ↑(n m) ^ 2
      refine le_add_of_nonneg_of_le (abs_nonneg _) (le_trans (b := C/2) ?_ ?_)
      --> ⊢ E m t ≤ C / 2
      · simp only [E]; rw [div_le_iff₀ (p m)]; /-> ⊢ (∑ a, ∑ b, en t (sh ν (l m a)) (sh ν (l m b)) - ∑ a, en t (sh ν (l m a)) (sh ν (l m a))) / 2 - ∑ a, en t (sh ν (l m a)) (bg (n m)) + en t (bg (n m)) (bg (n m)) / 2 ≤ C / 2 * ↑(n m) ^ 2 -/ linarith [Finset.sum_nonneg (s := .univ) fun a _ => en_nn t (sh ν (l m a)) (sh ν (l m a))]
      --> ⊢ C / 2 ≤ (C + 2 * (rho * π)) * (1 + t ^ 2)⁻¹
      · rw [le_mul_inv_iff₀ (by positivity)]; grw [h1]; /-> ⊢ C / 2 * (1 + 1 ^ 2) ≤ C + 2 * (rho * π) -/ linarith
    --> h1 : 1 ≤ t
    · have u : en t (bg (n m)) (bg (n m)) / n m ^ 2 ≤ rho*π/t^2 := by rw [div_le_iff₀ (p m), ← bg_vol]; /-> ⊢ en t (bg (n m)) (bg (n m)) ≤ rho * π / t ^ 2 * (bg (n m)).real univ -/ exact en_le _ _ (bg_le ht _)
      have v : 0 ≤ eb ν (n m) t / n m ^ 2 := div_nonneg (integral_nonneg fun _ => integral_nonneg fun _ => pt_nn ..) (p m).le
      have w : rho*π/t^2 ≤ (C + 2*(rho*π)) * (1+t^2)⁻¹ := by
        rw [← div_eq_mul_inv, div_le_div_iff₀ (by positivity) (by positivity)]; /-> ⊢ rho * π * (1 + t ^ 2) ≤ (C + 2 * (rho * π)) * t ^ 2 -/ nlinarith [one_le_pow₀ (n := 2) h1]
      linarith [a m t ht]
  have M (m) : AEStronglyMeasurable (fun t => max (E m t) (e t)) (volume.restrict (Ioi 0)) := AEStronglyMeasurable.sup (Continuous.aestronglyMeasurable (by simp only [E]; fun_prop)) I.1
  have J := I.abs.add (lor (C + 2*(rho*π)) _)
  --> J : Integrable ((fun a => |e a|) + fun t => (C + 2 * (rho * π)) * (1 + t ^ 2)⁻¹) (volume.restrict (Ioi 0))
  have L := tendsto_integral_of_dominated_convergence (f := e) _ M J b (aeI fun t ht => by
    --> t : ℝ;  ht : 0 < t  ⊢ Tendsto (fun n => max (E n t) (e t)) atTop (𝓝 (e t))
    refine tendsto_of_tendsto_of_tendsto_of_le_of_le tendsto_const_nhds ?_ (fun _ => le_max_right ..) fun m => max_le_max_right _ (a m t ht)
    --> ⊢ Tendsto (fun m => max (e t + (rho * π / t ^ 2 / 2 - eb ν (n m) t / ↑(n m) ^ 2 + en t (bg (n m)) (bg (n m)) / ↑(n m) ^ 2 / 2)) (e t)) atTop (𝓝 (e t))
    have := (((((eb_lim ν ht).const_sub (rho*π/t^2/2)).add ((bb_lim ht).div_const 2)).const_add (e t)).max (tendsto_const_nhds (x := e t))).comp hn
    --> this : Tendsto ((fun b => max (e t + (rho * π / t ^ 2 / 2 - eb ν b t / ↑b ^ 2 + en t (bg b) (bg b) / ↑b ^ 2 / 2)) (e t)) ∘ n) atTop (𝓝 (max (e t + (rho * π / t ^ 2 / 2 - rho * π / t ^ 2 + rho * π / t ^ 2 / 2)) (e t)))
    rwa [max_eq_right (by linarith)] at this)
  --> L : Tendsto (fun n => ∫ (a : ℝ) in Ioi 0, max (E n a) (e a) ∂volume) atTop (𝓝 (∫ (a : ℝ) in Ioi 0, e a ∂volume))
  refine ge_of_tendsto ((L.const_mul _).const_add _) ((hn.eventually hB).mono fun m hm => ?_)
  --> m : ℕ
  --> hm : ∀ (ψ : (Fin (n m ^ 2) → Space) → ℝ), IsState (n m ^ 2) (n m ^ 2 / 2) ψ → ↑(n m) ^ 2 * B ≤ energy (fun x => coulomb (n m) x + ∑ i, moire (x i)) ψ
  --> ⊢ B ≤ … + 2 / √π * ∫ (a : ℝ) in Ioi 0, max (E m a) (e a) ∂volume
  have hμ' (r) (f : Space → ℝ) : ∫ x, f x * φ (x - site r) ^ 2 = ∫ x, f x ∂sh ν r := by
    rw [sh_int, ← hμ, ← integral_add_right_eq_self _ (site r)]; /-> ⊢ ∫ (x : Space), f (x + site r) * φ (x + site r - site r) ^ 2 ∂volume = ∫ (x : Space), f (x + site r) * φ x ^ 2 -/ simp
  have H : ON (n m ^ 2 / 2) fun a x => φ (x - site (l m a)) := by
    refine ⟨by fun_prop, ⟨25 + ‖fun a => site (l m a)‖, by positivity, fun a x h => hs _ ?_⟩, fun a b c => ?_⟩
    --> a : Fin (n m ^ 2);  x : Space;  h : 25 + ‖fun a => site (l m a)‖ < ‖x‖  ⊢ 25 < ‖x - site (l m a)‖
    · linarith [norm_le_pi_norm (fun a => site (l m a)) a, norm_sub_norm_le x (site (l m a))]
    --> a b : Fin (n m ^ 2);  c : ↑a < n m ^ 2 / 2 ↔ ↑b < n m ^ 2 / 2
    --> ⊢ ∫ (x : Space), φ (x - site (l m a)) * φ (x - site (l m b)) = if a = b then 1 else 0
    split_ifs with h
    --> h : a = b  ⊢ ∫ (x : Space), φ (x - site (l m a)) * φ (x - site (l m b)) = 1
    · simpa [h, sq, sh_int, -integral_const] using (hμ' (l m b) fun _ => 1).trans (by rw [sh_int]; simp : _ = (1:ℝ))
    --> h : ¬a = b  ⊢ ∫ (x : Space), φ (x - site (l m a)) * φ (x - site (l m b)) = 0
    rw [← o _ (sub_ne_zero.2 ((i m).ne h).symm) (ev m b a c.symm), ← integral_add_right_eq_self _ (site (l m a))]; /-> ⊢ ∫ (x : Space), φ (x + site (l m a) - site (l m a)) * φ (x + site (l m a) - site (l m b)) ∂volume = ∫ (x : Space), φ x * φ (x - site (l m b - l m a)) -/ simp [site_sub, sub_sub_eq_add_sub]
  have := H.main _ (n m) _ hm (pow_pos (h m).2 2) (fun a => sh ν (l m a)) (fun _ => hμ' _) _ ((J.mono' (M m) (b m)).mul_const (n m ^ 2)) fun t _ => (div_le_iff₀ (p m)).1 (le_max_left ..)
  --> this : ↑(n m) ^ 2 * B ≤ ∑ a, (∑ k, ∫ (x : Space), pd (fun x => φ (x - site (l m a))) k x ^ 2) / 2 + ((2 / √π * ∫ (t : ℝ) in Ioi 0, max (E m t) (e t) * ↑(n m) ^ 2) + ∑ a, ∫ (x : Space), moire x * φ (x - site (l m a)) ^ 2)
  have k (k r) : ∫ x, pd (fun x => φ (x - r)) k x ^ 2 = ∫ x, pd φ k x ^ 2 := by
    rw [← integral_add_right_eq_self _ r]; /-> ⊢ ∫ (x : Space), pd (fun x => φ (x - r)) k (x + r) ^ 2 ∂volume = ∫ (x : Space), pd φ k x ^ 2 -/ simp [pd, fderiv_comp_sub]
  have v (x r) : moire (x + site r) = moire x := moire_per _ _ (r 0 - r 1) (r 0 + 2 * r 1) (by simp [site, Em0]; ring) (by simp [site, Em1]; /-> x : Space;  r : Fin 2 → ℤ  ⊢ ↑(r 1) * 16.275 = (2 * ↑(r 1) + ↑(r 1)) * 10.85 / 2 -/ ring)
  simp only [k, hμ', sh_int, v, integral_mul_const, Finset.sum_const, Finset.card_fin, nsmul_eq_mul, Nat.cast_pow] at this
  --> this : ↑(n m) ^ 2 * B ≤ ↑(n m) ^ 2 * ((∑ x, ∫ (x_1 : Space), pd φ x x_1 ^ 2) / 2) + (2 / √π * ((∫ (a : ℝ) in Ioi 0, max (E m a) (e a)) * ↑(n m) ^ 2) + ↑(n m) ^ 2 * ∫ (x : Space), moire x ∂ν)
  exact le_of_mul_le_mul_left (by linarith) (p m)
end Sl
end
end

section
open MeasureTheory Real Set Filter Topology Pointwise
noncomputable section
namespace Sl
open Numerics (cr ci sg Lx Ly kx rr ri nrm kin wv pot cw har sn snx sr si ft slf boys)
open ComplexConjugate
def EE (x : ℝ) : ℂ := Complex.exp (x * .I)
lemma EE_add (x y) : EE (x + y) = EE x * EE y := by simp [EE, add_mul, Complex.exp_add]
@[simp] lemma EE_re (x) : (EE x).re = cos x := by simp [EE]
@[simp] lemma EE_im (x) : (EE x).im = sin x := by simp [EE]
@[simp] lemma EE_norm (x) : ‖EE x‖ = 1 := by simp [EE]
@[simp] lemma EE_zero : EE 0 = 1 := by simp [EE]
lemma EE_conj (x) : conj (EE x) = EE (-x) := by simp [Complex.ext_iff]
@[fun_prop] lemma EE_cd : ContDiff ℝ 1 EE := (Complex.ofRealCLM.contDiff.mul contDiff_const).cexp
@[fun_prop] lemma EE_c : Continuous EE := EE_cd.continuous
lemma Lx0 : 0 < Lx := by unfold Lx; /-> ⊢ 0 < 10.85 * √3 -/ positivity
lemma Ly0 : 0 < Ly := by unfold Ly; /-> ⊢ 0 < 16.275 -/ positivity
def E2 (p q : ℝ) (x : Space) := EE (p * x 0 + q * x 1)
@[fun_prop] lemma E2_cd (p q) : ContDiff ℝ 1 (E2 p q) := by unfold E2; /-> ⊢ ContDiff ℝ 1 fun x => EE (p * x.ofLp 0 + q * x.ofLp 1) -/ fun_prop
@[fun_prop] lemma E2_c (p q) : Continuous (E2 p q) := (E2_cd p q).continuous
lemma E2_sub (p q x y) : E2 p q (x - y) = E2 p q x * conj (E2 p q y) := by simp [E2, EE_conj, ← EE_add]; /-> ⊢ EE (p * (x.ofLp 0 - y.ofLp 0) + q * (x.ofLp 1 - y.ofLp 1)) = EE (p * x.ofLp 0 + q * x.ofLp 1 + (-(q * y.ofLp 1) + -(p * y.ofLp 0))) -/ ring_nf
lemma int2 (f g : ℝ → ℂ) : ∫ x : Space, f (x 0) * g (x 1) = (∫ x, f x) * ∫ x, g x := by
  rw [← (PiLp.volume_preserving_toLp (Fin 2)).integral_comp (MeasurableEquiv.toLp 2 _).measurableEmbedding]
  --> ⊢ ∫ (x : Fin 2 → ℝ), f ((WithLp.toLp 2 x).ofLp 0) * g ((WithLp.toLp 2 x).ofLp 1) ∂volume = (∫ (x : ℝ), f x) * ∫ (x : ℝ), g x
  simpa using integral_fintype_prod_volume_eq_prod ![f, g]
def Bx : Set Space := {x | |x 0| < Lx ∧ |x 1| < Ly}
lemma Bx_open : IsOpen Bx := .and (isOpen_lt (by fun_prop) (by fun_prop)) (isOpen_lt (by fun_prop) (by fun_prop))
lemma Bx_le {x} (h : x ∈ Bx) : ‖x‖ ≤ 25 := by
  refine le_of_sq_le_sq ?_ (by simp)
  --> ⊢ ‖x‖ ^ 2 ≤ 25 ^ 2
  grw [nsq, ← sq_abs, ← sq_abs (x 1), h.1, h.2]; /-> ⊢ Lx ^ 2 + Ly ^ 2 ≤ 25 ^ 2 -/ norm_num [Lx, Ly, mul_pow]
lemma Bx_ible {E} [NormedAddCommGroup E] {f : Space → E} (h : Continuous f := by fun_prop) : Integrable f (volume.restrict Bx) :=
  (h.continuousOn.integrableOn_compact (isCompact_closedBall 0 25)).mono_set fun _ h => by simpa using Bx_le h
lemma sinc_int (p) {L : ℝ} (h : 0 < L) : ∫ x, (Ioo (-L) L).indicator (fun x => EE (p * x)) x = 2 * L * sinc (p * L) := by
  rw [integral_indicator measurableSet_Ioo, ← integral_Ioc_eq_integral_Ioo, ← intervalIntegral.integral_of_le (by linarith)]
  --> ⊢ ∫ (x : ℝ) in -L..L, EE (p * x) = 2 * ↑L * ↑(sinc (p * L))
  by_cases e : p = 0; /-> e : p = 0 -/ · simp [e]; /-> ⊢ ↑L + ↑L = 2 * ↑L -/ ring
  --> e : ¬p = 0
  rw [intervalIntegral.integral_comp_mul_left _ e, mul_neg]; unfold EE
  --> ⊢ p⁻¹ • ∫ (x : ℝ) in -(p * L)..p * L, Complex.exp (↑x * Complex.I) = 2 * ↑L * ↑(sinc (p * L))
  rw [integral_exp_mul_I_eq_sinc]; simp; /-> ⊢ (↑p)⁻¹ * (2 * (↑p * ↑L) * ↑(sinc (p * L))) = 2 * ↑L * ↑(sinc (p * L)) -/ field_simp [Complex.ofReal_ne_zero.2 e]
def AA : ℝ := 4 * Lx * Ly
lemma AA0 : 0 < AA := by unfold AA Lx Ly; /-> ⊢ 0 < 4 * (10.85 * √3) * 16.275 -/ positivity
lemma Bx_E2 (p q r s) : ∫ x in Bx, E2 p q x * conj (E2 r s x) = AA * (sinc ((q-s) * Ly) * sinc ((p-r) * Lx)) := by
  have := int2 ((Ioo (-Lx) Lx).indicator fun x => EE ((p-r) * x)) ((Ioo (-Ly) Ly).indicator fun x => EE ((q-s) * x))
  --> this : ∫ (x : Space), (Ioo (-Lx) Lx).indicator (fun x => EE ((p - r) * x)) (x.ofLp 0) * (Ioo (-Ly) Ly).indicator (fun x => EE ((q - s) * x)) (x.ofLp 1) = (∫ (x : ℝ), (Ioo (-Lx) Lx).indicator (fun x => EE ((p - r) * x)) x) * ∫ (x : ℝ), (Ioo (-Ly) Ly).indicator (fun x => EE ((q - s) * x)) x
  rw [sinc_int _ Lx0, sinc_int _ Ly0] at this
  --> this : … = 2 * ↑Lx * ↑(sinc ((p - r) * Lx)) * (2 * ↑Ly * ↑(sinc ((q - s) * Ly)))
  rw [← integral_indicator Bx_open.measurableSet]; convert this using 1
  --> ⊢ ∫ (x : Space), Bx.indicator (fun x => …) x ∂volume = ∫ (x : Space), (Ioo (-Lx) Lx).indicator (fun x => EE ((p - r) * x)) (x.ofLp 0) * (Ioo (-Ly) Ly).indicator (fun x => EE ((q - s) * x)) (x.ofLp 1)
  · congr 1; ext x; simp only [indicator, mem_Ioo, ← abs_lt]
    --> x : Space
    --> ⊢ (if x ∈ Bx then … else 0) = (if |x.ofLp 0| < Lx then EE ((p - r) * x.ofLp 0) else 0) * if |x.ofLp 1| < Ly then EE ((q - s) * x.ofLp 1) else 0
    by_cases a : |x 0| < Lx <;> by_cases b : |x 1| < Ly <;> simp [Bx, a, b, E2, EE_conj, ← EE_add]; /-> a : |x.ofLp 0| < Lx;  b : |x.ofLp 1| < Ly  ⊢ EE (p * x.ofLp 0 + q * x.ofLp 1 + (-(s * x.ofLp 1) + -(r * x.ofLp 0))) = EE ((p - r) * x.ofLp 0 + (q - s) * x.ofLp 1) -/ ring_nf
  --> ⊢ … = 2 * ↑Lx * ↑(sinc ((p - r) * Lx)) * (2 * ↑Ly * ↑(sinc ((q - s) * Ly)))
  · simp [AA]; /-> ⊢ 4 * ↑Lx * ↑Ly * … = … -/ ring
def TP (M o : ℕ) (c : ℕ → ℕ → ℂ) (x : Space) : ℂ := ∑ a ∈ .range M, ∑ b ∈ .range M, c a b * E2 (kx a o Lx) (kx b o Ly) x
@[fun_prop] lemma TP_c (M o c) : Continuous (TP M o c) := by unfold TP; /-> ⊢ Continuous fun x => ∑ a ∈ Finset.range M, ∑ b ∈ Finset.range M, c a b * E2 (kx a o Lx) (kx b o Ly) x -/ fun_prop
lemma TP_ft (M o c r s) : ∫ x in Bx, TP M o c x * conj (E2 r s x) = AA * ∑ a ∈ .range M, ∑ b ∈ .range M, c a b * (sinc ((kx b o Ly - s) * Ly) * sinc ((kx a o Lx - r) * Lx)) := by
  simp only [TP, ← Finset.sum_product', Finset.sum_mul, Finset.mul_sum, mul_assoc]
  --> ⊢ ∫ (x : Space) in Bx, ∑ x_1 ∈ Finset.range M ×ˢ Finset.range M, c x_1.1 x_1.2 * (E2 (kx x_1.1 o Lx) (kx x_1.2 o Ly) x * (starRingEnd ℂ) (E2 r s x)) = ∑ i ∈ Finset.range M ×ˢ Finset.range M, ↑AA * (c i.1 i.2 * (↑(sinc ((kx i.2 o Ly - s) * Ly)) * ↑(sinc ((kx i.1 o Lx - r) * Lx))))
  rw [integral_finsetSum _ fun _ _ => Bx_ible]; /-> ⊢ ∑ i ∈ Finset.range M ×ˢ Finset.range M, ∫ (a : Space) in Bx, c i.1 i.2 * (E2 (kx i.1 o Lx) (kx i.2 o Ly) a * (starRingEnd ℂ) (E2 r s a)) = … -/ simp only [integral_const_mul, Bx_E2, mul_left_comm]
lemma sinc_kx (a b o) {L} (h : 0 < L) : sinc ((kx a o L - kx b o L) * L) = if a = b then 1 else 0 := by
  split_ifs with e; /-> e : a = b  ⊢ sinc ((kx a o L - kx b o L) * L) = 1 -/ · simp [e]
  --> e : ¬a = b  ⊢ sinc ((kx a o L - kx b o L) * L) = 0
  rw [show (kx a o L - kx b o L) * L = (a - b : ℤ) * π by simp [kx]; field_simp; ring, sinc_of_ne_zero (by simpa [sub_eq_zero]), sin_int_mul_pi, zero_div]
lemma TP_co (M o c a b) (ha : a < M) (hb : b < M) : ∫ x in Bx, TP M o c x * conj (E2 (kx a o Lx) (kx b o Ly) x) = AA * c a b := by
  simp [TP_ft, sinc_kx _ _ _ Lx0, sinc_kx _ _ _ Ly0, apply_ite Complex.ofReal, ha, hb]
lemma TP_par (M o c d) (f g : Space → ℝ) (hf : ∀ x, f x = TP M o c x) (hg : ∀ x, g x = TP M o d x) : ∫ x in Bx, f x * g x = AA * ∑ a ∈ .range M, ∑ b ∈ .range M, (c a b * conj (d a b)).re := by
  have : ((∫ x in Bx, f x * g x : ℝ) : ℂ) = ∫ x in Bx, TP M o c x * conj (TP M o d x) := by simp [← integral_complex_ofReal, ← hf, ← hg]
  simp only [TP.eq_1 M o d, ← Finset.sum_product', Finset.mul_sum, map_sum, map_mul, mul_left_comm (TP ..)] at this ⊢
  --> this : ↑(∫ (x : Space) in Bx, f x * g x) = ∫ (x : Space) in Bx, ∑ x_1 ∈ Finset.range M ×ˢ Finset.range M, (starRingEnd ℂ) (d x_1.1 x_1.2) * (TP M o c x * (starRingEnd ℂ) (E2 (kx x_1.1 o Lx) (kx x_1.2 o Ly) x))
  --> ⊢ ∫ (x : Space) in Bx, f x * g x = ∑ i ∈ Finset.range M ×ˢ Finset.range M, AA * (c i.1 i.2 * (starRingEnd ℂ) (d i.1 i.2)).re
  rw [integral_finsetSum _ fun _ _ => Bx_ible] at this
  --> this : ↑(∫ (x : Space) in Bx, f x * g x) = ∑ i ∈ Finset.range M ×ˢ Finset.range M, ∫ (a : Space) in Bx, (starRingEnd ℂ) (d i.1 i.2) * (TP M o c a * (starRingEnd ℂ) (E2 (kx i.1 o Lx) (kx i.2 o Ly) a))
  refine (congrArg Complex.re this).trans ((Complex.re_sum ..).trans (Finset.sum_congr rfl fun p h => ?_))
  --> p : ℕ × ℕ;  h : p ∈ Finset.range M ×ˢ Finset.range M
  --> ⊢ (∫ (a : Space) in Bx, (starRingEnd ℂ) (d p.1 p.2) * (TP M o c a * (starRingEnd ℂ) (E2 (kx p.1 o Lx) (kx p.2 o Ly) a))).re = AA * (c p.1 p.2 * (starRingEnd ℂ) (d p.1 p.2)).re
  simp at h; rw [integral_const_mul, TP_co _ _ _ _ _ h.1 h.2]; simp; /-> h : p.1 < M ∧ p.2 < M  ⊢ (d p.1 p.2).re * (AA * (c p.1 p.2).re) + (d p.1 p.2).im * (AA * (c p.1 p.2).im) = AA * ((c p.1 p.2).re * (d p.1 p.2).re + (c p.1 p.2).im * (d p.1 p.2).im) -/ ring
def cc (a b : ℕ) : ℂ := ⟨cr a b, ci a b⟩
def rc (a b : ℕ) : ℂ := ⟨rr a b, ri a b⟩
def PP (x : Space) : ℝ := (TP 33 16 cc x).re
lemma PP_cd : ContDiff ℝ 1 PP := Complex.reCLM.contDiff.comp (f := TP 33 16 cc) (by unfold TP; /-> ⊢ ContDiff ℝ 1 fun x => ∑ a ∈ Finset.range 33, ∑ b ∈ Finset.range 33, cc a b * E2 (kx a 16 Lx) (kx b 16 Ly) x -/ fun_prop)
@[fun_prop] lemma PP_c : Continuous PP := PP_cd.continuous
lemma EE_kx (a) {L} (h : 0 < L) (k : ℤ) : EE (kx a 16 L * (k * L)) = if Even k then 1 else (sg a : ℂ) := by
  rw [show kx a 16 L * (k * L) = ((a - 16) * k : ℤ) * π by simp [kx]; /-> ⊢ (↑a - 16) * π / L * (↑k * L) = (↑a - 16) * ↑k * π -/ field_simp]
  --> ⊢ EE (↑((↑a - 16) * k) * π) = if Even k then 1 else ↑(sg a)
  apply Complex.ext <;> simp only [EE_re, EE_im, sin_int_mul_pi, cos_int_mul_pi, sg, neg_one_zpow_eq_ite, neg_one_pow_eq_ite] <;>
    by_cases u : Even k <;> by_cases v : Even a <;> simp [u, v, parity_simps, show Even (16:ℤ) by decide]
lemma EE_L (a) {L x} (h : 0 < L) (e : |x| = L) : EE (kx a 16 L * x) = sg a := by
  obtain e | e := (abs_eq h.le).1 e
  --> e : x = L
  exacts [by simpa [e] using EE_kx a h 1, by simpa [e] using EE_kx a h (-1)]
lemma PP_per (x y : Space) (i j : ℤ) (a : x 0 = y 0 + (2*i : ℤ) * Lx) (b : x 1 = y 1 + (2*j : ℤ) * Ly) : PP x = PP y := by
  simp only [PP, TP, E2, a, b, mul_add, EE_add, EE_kx _ Lx0, EE_kx _ Ly0, even_two_mul, if_true, mul_one]
lemma TP_sq (x) : TP 33 16 cc x * TP 33 16 cc x = TP 65 32 rc x := by
  have g (f : ℕ → ℕ → ℕ → ℂ) : ∑ m ∈ .range 65, ∑ a ∈ .range 33, ∑ c ∈ .range 33, (if a + c = m then f m a c else 0) = ∑ a ∈ .range 33, ∑ c ∈ .range 33, f (a+c) a c := by
    rw [Finset.sum_comm]; congr! 1 with a ha; rw [Finset.sum_comm]; congr! 1 with c hc; simp at *; /-> a c : ℕ;  ha : a < 33;  hc : c < 33  ⊢ 65 ≤ a + c → 0 = f (a + c) a c -/ omega
  have e (m n) : rc m n = ∑ a ∈ .range 33, ∑ c ∈ .range 33, if a + c = m then ∑ b ∈ .range 33, ∑ d ∈ .range 33, if b + d = n then cc a b * cc c d else 0 else 0 := by
    simp [Complex.ext_iff, rc, rr, ri, apply_ite Complex.re, apply_ite Complex.im, cc]
  symm; simp only [TP.eq_1 65, e, Finset.sum_mul, ite_mul, zero_mul]
  --> ⊢ (∑ x_1 ∈ Finset.range 65, ∑ x_2 ∈ Finset.range 65, ∑ x_3 ∈ Finset.range 33, ∑ x_4 ∈ Finset.range 33, if x_3 + x_4 = x_1 then ∑ x_5 ∈ Finset.range 33, ∑ x_6 ∈ Finset.range 33, if x_5 + x_6 = x_2 then cc x_3 x_5 * cc x_4 x_6 * E2 (kx x_1 32 Lx) (kx x_2 32 Ly) x else 0 else 0) = TP 33 16 cc x * TP 33 16 cc x
  conv_lhs => enter [2, m]; rw [Finset.sum_comm]; enter [2, a]; rw [Finset.sum_comm]
  --> ⊢ (∑ m ∈ Finset.range 65, ∑ a ∈ Finset.range 33, ∑ y ∈ Finset.range 33, ∑ x_1 ∈ Finset.range 65, if a + y = m then ∑ x_2 ∈ Finset.range 33, ∑ x_3 ∈ Finset.range 33, if x_2 + x_3 = x_1 then cc a x_2 * cc y x_3 * E2 (kx m 32 Lx) (kx x_1 32 Ly) x else 0 else 0) = TP 33 16 cc x * TP 33 16 cc x
  simp only [Finset.sum_ite_irrel, Finset.sum_const_zero, g, TP, Finset.sum_mul_sum]
  --> ⊢ ∑ a ∈ Finset.range 33, ∑ c ∈ Finset.range 33, ∑ a_1 ∈ Finset.range 33, ∑ c_1 ∈ Finset.range 33, cc a a_1 * cc c c_1 * E2 (kx (a + c) 32 Lx) (kx (a_1 + c_1) 32 Ly) x = ∑ x_1 ∈ Finset.range 33, ∑ x_2 ∈ Finset.range 33, ∑ i ∈ Finset.range 33, ∑ j ∈ Finset.range 33, cc x_1 i * E2 (kx x_1 16 Lx) (kx i 16 Ly) x * (cc x_2 j * E2 (kx x_2 16 Lx) (kx j 16 Ly) x)
  congr! 4; rw [mul_mul_mul_comm]; congr 1; simp [E2, ← EE_add, kx]; /-> x✝³ : ℕ;  a✝³ : x✝³ ∈ Finset.range 33;  x✝² : ℕ;  a✝² : x✝² ∈ Finset.range 33;  x✝¹ : ℕ;  a✝¹ : x✝¹ ∈ Finset.range 33;  x✝ : ℕ;  a✝ : x✝ ∈ Finset.range 33  ⊢ EE ((↑x✝³ + ↑x✝² - 32) * π / Lx * x.ofLp 0 + (↑x✝¹ + ↑x✝ - 32) * π / Ly * x.ofLp 1) = EE ((↑x✝³ - 16) * π / Lx * x.ofLp 0 + (↑x✝¹ - 16) * π / Ly * x.ofLp 1 + ((↑x✝² - 16) * π / Lx * x.ofLp 0 + (↑x✝ - 16) * π / Ly * x.ofLp 1)) -/ ring_nf
lemma Bx_fr {x} (h : x ∈ frontier Bx) : |x 0| = Lx ∨ |x 1| = Ly :=
  (frontier_inter_subset {x : Space | |x 0| < Lx} {x : Space | |x 1| < Ly} h).imp (fun h => frontier_lt_subset_eq (by fun_prop) (by fun_prop) h.1) fun h => frontier_lt_subset_eq (by fun_prop) (by fun_prop) h.2
lemma cd_ind (U : Set Space) (f : Space → ℝ) (d : ContDiff ℝ 1 f) (h : ∀ x ∈ frontier U, f x = 0 ∧ fderiv ℝ f x = 0) : ContDiff ℝ 1 (U.indicator f) := by
  refine contDiff_one_iff_hasFDerivAt.2 ⟨U.indicator (fderiv ℝ f), (d.continuous_fderiv one_ne_zero).indicator fun x a => (h x a).2, fun x => ?_⟩
  --> x : Space  ⊢ HasFDerivAt (U.indicator f) (U.indicator (fderiv ℝ f) x) x
  have D := (d.differentiable one_ne_zero x).hasFDerivAt
  --> D : HasFDerivAt f (fderiv ℝ f x) x
  by_cases a : x ∈ frontier U
  --> a : x ∈ frontier U
  · obtain ⟨a, b⟩ := h x a
    --> a : f x = 0;  b : fderiv ℝ f x = 0
    rw [hasFDerivAt_iff_isLittleO] at D ⊢
    --> D : (fun x' => f x' - f x - (fderiv ℝ f x) (x' - x)) =o[𝓝 x] fun x' => x' - x
    --> ⊢ (fun x' => U.indicator f x' - U.indicator f x - (U.indicator (fderiv ℝ f) x) (x' - x)) =o[𝓝 x] fun x' => x' - x
    rw [indicator_apply_eq_zero.2 fun _ => a, indicator_apply_eq_zero.2 fun _ => b]
    --> ⊢ (fun x' => U.indicator f x' - 0 - 0 (x' - x)) =o[𝓝 x] fun x' => x' - x
    exact (Asymptotics.isBigO_of_le _ fun y => by simpa [a, b] using norm_indicator_le_norm_self f y).trans_isLittleO D
  --> a : x ∉ frontier U
  rw [← mem_compl_iff, compl_frontier_eq_union_interior] at a
  --> a : x ∈ interior U ∪ interior Uᶜ
  obtain a | a := a
  --> a : x ∈ interior U
  · rw [indicator_of_mem (interior_subset a)]; /-> ⊢ HasFDerivAt (U.indicator f) (fderiv ℝ f x) x -/ exact D.congr_of_eventuallyEq (eventually_of_mem (mem_interior_iff_mem_nhds.1 a) fun _ h => indicator_of_mem h _)
  --> a : x ∈ interior Uᶜ
  · rw [indicator_of_notMem (interior_subset a)]; /-> ⊢ HasFDerivAt (U.indicator f) 0 x -/ exact (hasFDerivAt_const 0 x).congr_of_eventuallyEq (eventually_of_mem (mem_interior_iff_mem_nhds.1 a) fun _ h => indicator_of_notMem h _)
def gh (k t : ℝ) := π / t^2 * exp (-(k/4) / t^2)
lemma ga_ft {t} (h : 0 < t) (p q) : ∫ y, ga t y * conj (E2 p q y) = gh (p^2+q^2) t := by
  have a (p : ℝ) := fourierIntegral_gaussian (b := t^2) (by norm_cast; positivity) (-p)
  --> a : ∀ (p : ℝ), ∫ (x : ℝ), Complex.exp (Complex.I * -↑p * ↑x) * Complex.exp (-↑t ^ 2 * ↑x ^ 2) = (↑π / ↑t ^ 2) ^ (1 / 2) * Complex.exp (-(-↑p) ^ 2 / (4 * ↑t ^ 2))
  have := congrArg₂ (· * ·) (a p) (a q)
  --> this : (∫ (x : ℝ), Complex.exp (Complex.I * -↑p * ↑x) * Complex.exp (-↑t ^ 2 * ↑x ^ 2)) * ∫ (x : ℝ), Complex.exp (Complex.I * -↑q * ↑x) * Complex.exp (-↑t ^ 2 * ↑x ^ 2) = (↑π / ↑t ^ 2) ^ (1 / 2) * Complex.exp (-(-↑p) ^ 2 / (4 * ↑t ^ 2)) * ((↑π / ↑t ^ 2) ^ (1 / 2) * Complex.exp (-(-↑q) ^ 2 / (4 * ↑t ^ 2)))
  rw [← int2, mul_mul_mul_comm, ← Complex.cpow_add _ _ (by simp [h.ne'])] at this
  --> this : ∫ (x : Space), Complex.exp (Complex.I * -↑p * ↑(x.ofLp 0)) * Complex.exp (-↑t ^ 2 * ↑(x.ofLp 0) ^ 2) * (Complex.exp (Complex.I * -↑q * ↑(x.ofLp 1)) * Complex.exp (-↑t ^ 2 * ↑(x.ofLp 1) ^ 2)) = (↑π / ↑t ^ 2) ^ (1 / 2 + 1 / 2) * (… * …)
  convert this using 1
  --> ⊢ … = ∫ (x : Space), Complex.exp (Complex.I * -↑p * ↑(x.ofLp 0)) * Complex.exp (-↑t ^ 2 * ↑(x.ofLp 0) ^ 2) * (Complex.exp (Complex.I * -↑q * ↑(x.ofLp 1)) * Complex.exp (-↑t ^ 2 * ↑(x.ofLp 1) ^ 2))
  · congr 1; ext y; rw [E2, EE_conj]; simp [ga, nsq, EE, ← Complex.exp_add]; /-> y : Space  ⊢ Complex.exp (-(↑t ^ 2 * (↑(y.ofLp 0) ^ 2 + ↑(y.ofLp 1) ^ 2)) + (-(↑q * ↑(y.ofLp 1)) + -(↑p * ↑(y.ofLp 0))) * Complex.I) = Complex.exp (-(Complex.I * ↑p * ↑(y.ofLp 0)) + -(↑t ^ 2 * ↑(y.ofLp 0) ^ 2) + (-(Complex.I * ↑q * ↑(y.ofLp 1)) + -(↑t ^ 2 * ↑(y.ofLp 1) ^ 2))) -/ ring_nf
  --> ⊢ ↑(gh (p ^ 2 + q ^ 2) t) = (↑π / ↑t ^ 2) ^ (1 / 2 + 1 / 2) * (Complex.exp (-(-↑p) ^ 2 / (4 * ↑t ^ 2)) * Complex.exp (-(-↑q) ^ 2 / (4 * ↑t ^ 2)))
  · norm_num [gh, ← Complex.exp_add]; left; /-> ⊢ Complex.exp (-((↑p ^ 2 + ↑q ^ 2) / 4) / ↑t ^ 2) = Complex.exp (-↑p ^ 2 / (4 * ↑t ^ 2) + -↑q ^ 2 / (4 * ↑t ^ 2)) -/ ring_nf
lemma site0 (r) : site r 0 = (r 0 + r 1 / 2) * Lx := Em0 _
lemma site1 (r) : site r 1 = r 1 * Ly := Em1 _
def th (t : ℝ) (m : ℤ) : ℝ := √π / (2000*t) * exp (-((m*π/1000)^2/4) / t^2)
lemma pois {t u : ℝ} (h : 0.002 < t) (hu : |u| ≤ 50) : ∃ s : ℝ, HasSum (fun m => th t m * EE (m*π/1000*u)) s ∧ 0 ≤ s ∧ s ≤ exp (-t^2*u^2) + 2e-10/t^2 := by
  have t0 : 0 < t := by linarith
  have tc := Complex.ofReal_ne_zero.2 t0.ne'
  --> tc : ↑t ≠ 0
  have z : HasSum (fun n : ℤ => 1 / (n:ℝ)^2) _ := HasSum.of_nat_of_neg (f := fun n : ℤ => 1 / (n:ℝ)^2) (g := π^2/6) (g' := π^2/6) (by simpa using hasSum_zeta_two) (by simpa using hasSum_zeta_two)
  --> z : HasSum (fun n => 1 / ↑n ^ 2) (π ^ 2 / 6 + π ^ 2 / 6 - 1 / ↑0 ^ 2)
  have y := (hasSum_ite_eq (0:ℤ) (exp (-t^2*u^2))).add (z.mul_left (5e-11/t^2))
  --> y : HasSum (fun b => (if b = 0 then rexp (-t ^ 2 * u ^ 2) else 0) + 5e-11 / t ^ 2 * (1 / ↑b ^ 2)) (rexp (-t ^ 2 * u ^ 2) + 5e-11 / t ^ 2 * (π ^ 2 / 6 + π ^ 2 / 6 - 1 / ↑0 ^ 2))
  have b (n : ℤ) : exp (-t^2*(2000*n-u)^2) ≤ (if n = 0 then exp (-t^2*u^2) else 0) + 5e-11/t^2 * (1/(n:ℝ)^2) := by
    split_ifs with e; /-> e : n = 0  ⊢ rexp (-t ^ 2 * (2000 * ↑n - u) ^ 2) ≤ rexp (-t ^ 2 * u ^ 2) + 5e-11 / t ^ 2 * (1 / ↑n ^ 2) -/ · simp [e]
    --> e : ¬n = 0  ⊢ rexp (-t ^ 2 * (2000 * ↑n - u) ^ 2) ≤ 0 + 5e-11 / t ^ 2 * (1 / ↑n ^ 2)
    have n1 : (1:ℝ) ≤ n^2 := by exact_mod_cast (by positivity : 0 < n^2)
    have a : 1900^2*(n:ℝ)^2 ≤ (2000*n-u)^2 := by nlinarith [abs_le.1 hu, sq_nonneg (50*n-u)]
    have c : 14 ≤ t^2*(1900^2*(n:ℝ)^2) := by grw [← h, ← n1]; /-> ⊢ 14 ≤ 2e-3 ^ 2 * (1900 ^ 2 * 1) -/ norm_num
    rw [neg_mul]; grw [← a, exp_neg, ← pow_div_factorial_le_exp _ (by positivity) 10, pow_succ _ 9]
    --> ⊢ ((t ^ 2 * (1900 ^ 2 * ↑n ^ 2)) ^ 9 * (t ^ 2 * (1900 ^ 2 * ↑n ^ 2)) / ↑(Nat.factorial 10))⁻¹ ≤ 0 + 5e-11 / t ^ 2 * (1 / ↑n ^ 2)
    nth_grw 1 [← c]; field_simp; norm_num [Nat.factorial]; gcongr; /-> ⊢ 3628800 ≤ 58270608508 / 15625 -/ norm_num
  have S := y.summable.of_nonneg_of_le (fun _ => exp_nonneg _) b
  --> S : Summable fun x => rexp (-t ^ 2 * (2000 * ↑x - u) ^ 2)
  have P := S.tsum_pos (fun _ => exp_nonneg _) 0 (exp_pos _)
  --> P : 0 < ∑' (i : ℤ), rexp (-t ^ 2 * (2000 * ↑i - u) ^ 2)
  refine ⟨_, ?_, P.le, (hasSum_le b S.hasSum y).trans ?_⟩; swap
  --> ⊢ rexp (-t ^ 2 * u ^ 2) + 5e-11 / t ^ 2 * (π ^ 2 / 6 + π ^ 2 / 6 - 1 / ↑0 ^ 2) ≤ …
  · grw [pi_lt_d2]; gcongr _ + ?_; field_simp; /-> ⊢ 5e-11 * (3.15 ^ 2 * (1 + 1) - 6 / ↑0 ^ 2) ≤ 6 * 2e-10 -/ norm_num
  --> ⊢ HasSum (fun m => ↑(th t m) * EE (↑m * π / 1000 * u)) ↑(∑' (i : ℤ), rexp (-t ^ 2 * (2000 * ↑i - u) ^ 2))
  have q := Complex.tsum_exp_neg_quadratic (a := (π/(2000*t)^2 : ℝ)) (by rw [Complex.ofReal_re]; positivity) (.I*u/2000)
  --> q : ∑' (n : ℤ), Complex.exp (-↑π * ↑(π / (2000 * t) ^ 2) * ↑n ^ 2 + 2 * ↑π * (Complex.I * ↑u / 2000) * ↑n) = 1 / ↑(π / (2000 * t) ^ 2) ^ (1 / 2) * ∑' (n : ℤ), Complex.exp (-↑π / ↑(π / (2000 * t) ^ 2) * (↑n + Complex.I * (Complex.I * ↑u / 2000)) ^ 2)
  rw [show (1/2:ℂ) = (1/2:ℝ) by simp, ← Complex.ofReal_cpow (by positivity), ← sqrt_eq_rpow, sqrt_div pi_pos.le, sqrt_sq (by positivity), one_div, eq_inv_mul_iff_mul_eq₀ (Complex.ofReal_ne_zero.2 (by positivity)), ← tsum_mul_left] at q
  --> q : ∑' (x : ℤ), ↑(√π / (2000 * t)) * Complex.exp (-↑π * ↑(π / (2000 * t) ^ 2) * ↑x ^ 2 + 2 * ↑π * (Complex.I * ↑u / 2000) * ↑x) = …
  have e : ∑' m, th t m * EE (m*π/1000*u) = (∑' n : ℤ, exp (-t^2*(2000*n-u)^2) : ℝ) := by
    rw [Complex.ofReal_tsum]; refine (tsum_congr fun m => ?_).trans (q.trans (tsum_congr fun m => ?_))
    --> m : ℤ
    --> ⊢ ↑(th t m) * EE (↑m * π / 1000 * u) = ↑(√π / (2000 * t)) * Complex.exp (-↑π * ↑(π / (2000 * t) ^ 2) * ↑m ^ 2 + 2 * ↑π * (Complex.I * ↑u / 2000) * ↑m)
    · simp only [th, EE]; push_cast; rw [mul_assoc, ← Complex.exp_add]; congr 2; /-> ⊢ -((↑m * ↑π / 1000) ^ 2 / 4) / ↑t ^ 2 + ↑m * ↑π / 1000 * ↑u * Complex.I = -↑π * (↑π / (2000 * ↑t) ^ 2) * ↑m ^ 2 + … -/ ring
    --> m : ℤ
    --> ⊢ Complex.exp (-↑π / ↑(π / (2000 * t) ^ 2) * (↑m + Complex.I * (Complex.I * ↑u / 2000)) ^ 2) = ↑(rexp (-t ^ 2 * (2000 * ↑m - u) ^ 2))
    · rw [← mul_div_assoc, ← mul_assoc, Complex.I_mul_I]; push_cast; congr 1; field_simp; /-> ⊢ -(2000 * ↑m + -↑u) ^ 2 = -(2000 * ↑m - ↑u) ^ 2 -/ ring
  rw [← e]; refine Summable.hasSum (by_contra fun c => ?_)
  --> c : ¬Summable fun m => ↑(th t m) * EE (↑m * π / 1000 * u)  ⊢ False
  rw [tsum_eq_zero_of_not_summable c] at e; /-> e : 0 = ↑(∑' (n : ℤ), rexp (-t ^ 2 * (2000 * ↑n - u) ^ 2)) -/ exact P.ne (by exact_mod_cast e)
section
variable (ν : Measure Space) [IsProbabilityMeasure ν] (hν : ∀ᵐ x ∂ν, ‖x‖ ≤ 25)
lemma en_prod (t) : en t ν ν = ∫ p, ga t (p.1 - p.2) ∂ν.prod ν := (integral_prod (fun p : Space × Space => ga t (p.1 - p.2)) (bdd_ible 1 (by simp [ga_le]))).symm
include hν
lemma ae50 : ∀ᵐ p ∂ν.prod ν, ‖p.1 - p.2‖ ≤ 50 := by
  filter_upwards [Measure.quasiMeasurePreserving_fst.ae hν, Measure.quasiMeasurePreserving_snd.ae hν] with p a b
  --> p : Space × Space;  a : ‖p.1‖ ≤ 25;  b : ‖p.2‖ ≤ 25
  linarith [norm_sub_le p.1 p.2]
lemma self1 (t) : 1 - 2500*t^2 ≤ en t ν ν := by
  rw [en_prod]; refine le_trans (by simp) (integral_mono_ae (integrable_const (1 - 2500*t^2)) (bdd_ible 1 (by simp [ga_le])) ((ae50 ν hν).mono fun p h => ?_))
  --> p : Space × Space;  h : ‖p.1 - p.2‖ ≤ 50
  --> ⊢ (fun x => 1 - 2500 * t ^ 2) p ≤ (fun p => ga t (p.1 - p.2)) p
  dsimp only; grw [ga, ← add_one_le_exp, neg_mul, h]; /-> ⊢ 1 - 2500 * t ^ 2 ≤ -(t ^ 2 * 50 ^ 2) + 1 -/ linarith
lemma self2 {t} (h : 0.002 < t) (S : Finset (ℤ × ℤ)) : ∑ m ∈ S, th t m.1 * th t m.2 * Complex.normSq (∫ x, conj (E2 (m.1*π/1000) (m.2*π/1000) x) ∂ν) ≤ en t ν ν + 6e-10/t^2 := by
  have t0 : 0 < t := by linarith
  have p (m) : 0 ≤ th t m := by unfold th; /-> ⊢ 0 ≤ √π / (2000 * t) * rexp (-((↑m * π / 1000) ^ 2 / 4) / t ^ 2) -/ positivity
  obtain ⟨_, s, -⟩ := pois (u := 0) h (by simp)
  --> s : HasSum (fun m => ↑(th t m) * EE (↑m * π / 1000 * 0)) ↑w✝
  replace s : Summable (th t) := by simpa using s.summable
  have s2 := s.mul_of_nonneg s p p
  --> s2 : Summable fun x => th t x.1 * th t x.2
  let F (m : ℤ × ℤ) (x : Space × Space) : ℂ := th t m.1 * th t m.2 * E2 (m.1*π/1000) (m.2*π/1000) (x.1 - x.2)
  have n (m x) : ‖F m x‖ = th t m.1 * th t m.2 := by simp [F, E2, abs_of_nonneg (p _)]
  have H := Complex.hasSum_re (hasSum_integral_of_summable_integral_norm (F := F) (μ := ν.prod ν) (fun m => .of_bound (Continuous.aestronglyMeasurable (by fun_prop)) _ (.of_forall fun x => (n m x).le)) (by simpa [n] using s2))
  --> H : HasSum (fun x => (∫ (a : Space × Space), F x a ∂ν.prod ν).re) (∫ (a : Space × Space), ∑' (i : ℤ × ℤ), F i a ∂ν.prod ν).re
  have e (m) : (∫ x, F m x ∂ν.prod ν).re = th t m.1 * th t m.2 * Complex.normSq (∫ x, conj (E2 (m.1*π/1000) (m.2*π/1000) x) ∂ν) := by
    simp only [F, integral_const_mul, E2_sub]; rw [integral_prod_mul _ fun x => conj (E2 _ _ x), integral_conj, Complex.mul_conj]; /-> ⊢ (↑(th t m.1) * ↑(th t m.2) * ↑(Complex.normSq (∫ (x : Space), E2 (↑m.1 * π / 1000) (↑m.2 * π / 1000) x ∂ν))).re = th t m.1 * th t m.2 * Complex.normSq ((starRingEnd ℂ) (∫ (x : Space), E2 (↑m.1 * π / 1000) (↑m.2 * π / 1000) x ∂ν)) -/ simp
  simp only [e] at H
  --> H : HasSum (fun x => th t x.1 * th t x.2 * Complex.normSq (∫ (x_1 : Space), (starRingEnd ℂ) (E2 (↑x.1 * π / 1000) (↑x.2 * π / 1000) x_1) ∂ν)) …
  refine (sum_le_hasSum S (fun m _ => mul_nonneg (mul_nonneg (p _) (p _)) (Complex.normSq_nonneg _)) H).trans ((Complex.re_le_norm _).trans ?_)
  --> ⊢ ‖∫ (a : Space × Space), ∑' (i : ℤ × ℤ), F i a ∂ν.prod ν‖ ≤ en t ν ν + 6e-10 / t ^ 2
  have I : Integrable (fun p : Space × Space => ga t (p.1 - p.2)) (ν.prod ν) := bdd_ible 1 (by simp [ga_le])
  refine (norm_integral_le_of_norm_le (I.add (integrable_const (6e-10/t^2))) ((ae50 ν hν).mono fun x hx => ?_)).trans (by simp [integral_add I, en_prod])
  --> x : Space × Space;  hx : ‖x.1 - x.2‖ ≤ 50
  --> ⊢ ‖∑' (i : ℤ × ℤ), F i x‖ ≤ ((fun p => ga t (p.1 - p.2)) + fun x => 6e-10 / t ^ 2) x
  obtain ⟨a, a1, a2, a3⟩ := pois h ((co_le _ 0).trans hx); obtain ⟨b, b1, b2, b3⟩ := pois h ((co_le _ 1).trans hx)
  --> a : ℝ;  a1 : HasSum (fun m => ↑(th t m) * EE (↑m * π / 1000 * (x.1 - x.2).ofLp 0)) ↑a;  a2 : 0 ≤ a
  --> a3 : a ≤ rexp (-t ^ 2 * (x.1 - x.2).ofLp 0 ^ 2) + 2e-10 / t ^ 2;  b : ℝ
  --> b1 : HasSum (fun m => ↑(th t m) * EE (↑m * π / 1000 * (x.1 - x.2).ofLp 1)) ↑b;  b2 : 0 ≤ b
  --> b3 : b ≤ rexp (-t ^ 2 * (x.1 - x.2).ofLp 1 ^ 2) + 2e-10 / t ^ 2
  have : ∑' m, F m x = a * b := by
    rw [← a1.tsum_eq, ← b1.tsum_eq, tsum_mul_tsum_of_summable_norm a1.summable.norm b1.summable.norm]
    --> ⊢ ∑' (m : ℤ × ℤ), F m x = ∑' (z : ℤ × ℤ), ↑(th t z.1) * EE (↑z.1 * π / 1000 * (x.1 - x.2).ofLp 0) * (↑(th t z.2) * EE (↑z.2 * π / 1000 * (x.1 - x.2).ofLp 1))
    congr 1; ext m; simp only [F, E2, EE_add]; /-> m : ℤ × ℤ  ⊢ ↑(th t m.1) * ↑(th t m.2) * (EE (↑m.1 * π / 1000 * (x.1 - x.2).ofLp 0) * EE (↑m.2 * π / 1000 * (x.1 - x.2).ofLp 1)) = ↑(th t m.1) * EE (↑m.1 * π / 1000 * (x.1 - x.2).ofLp 0) * (↑(th t m.2) * EE (↑m.2 * π / 1000 * (x.1 - x.2).ofLp 1)) -/ ring
  rw [this, norm_mul, Complex.norm_of_nonneg a2, Complex.norm_of_nonneg b2]
  --> ⊢ a * b ≤ ((fun p => ga t (p.1 - p.2)) + fun x => 6e-10 / t ^ 2) x
  grw [a3, b3]; simp only [Pi.add_apply, ga, nsq]; rw [mul_add (-t^2), exp_add, show 6e-10/t^2 = 3*(2e-10/t^2) by ring]
  --> ⊢ (rexp (-t ^ 2 * (x.1 - x.2).ofLp 0 ^ 2) + 2e-10 / t ^ 2) * (rexp (-t ^ 2 * (x.1 - x.2).ofLp 1 ^ 2) + 2e-10 / t ^ 2) ≤ rexp (-t ^ 2 * (x.1 - x.2).ofLp 0 ^ 2) * rexp (-t ^ 2 * (x.1 - x.2).ofLp 1 ^ 2) + 3 * (2e-10 / t ^ 2)
  have l (u : ℝ) : exp (-t^2*u^2) ≤ 1 := by simp; /-> ⊢ 0 ≤ t ^ 2 * u ^ 2 -/ positivity
  have e1 : 2e-10/t^2 ≤ 1 := by grw [← h]; /-> ⊢ 2e-10 / 2e-3 ^ 2 ≤ 1 -/ norm_num
  nlinarith [l ((x.1-x.2) 0), l ((x.1-x.2) 1), show 0 ≤ 2e-10/t^2 by positivity]
end
lemma inv_sub (f : ℝ → ℝ) (s : Set ℝ) (m : MeasurableSet s) (h : ∀ x ∈ s, x ≠ 0) (I : IntegrableOn f s⁻¹) : IntegrableOn (fun t => (t^2)⁻¹ * f t⁻¹) s ∧ ∫ t in s, (t^2)⁻¹ * f t⁻¹ = ∫ t in s⁻¹, f t := by
  have d (x hx) := (hasDerivAt_inv (h x hx)).hasDerivWithinAt (s := s)
  --> d : ∀ x ∈ s, HasDerivWithinAt (fun y => y⁻¹) (-(x ^ 2)⁻¹) s x
  exact ⟨by simpa [I] using integrableOn_image_iff_integrableOn_abs_deriv_smul m d inv_injective.injOn f, by simpa using (integral_image_eq_integral_abs_deriv_smul m d inv_injective.injOn f).symm⟩
lemma gh_eq (k) : gh k = fun t => (t^2)⁻¹ * (π * exp (-(k/4) * t⁻¹^2)) := by ext; unfold gh; /-> ⊢ π / x✝ ^ 2 * rexp (-(k / 4) / x✝ ^ 2) = (x✝ ^ 2)⁻¹ * (π * rexp (-(k / 4) * x✝⁻¹ ^ 2)) -/ ring_nf
lemma gh0 {k} (h : 0 < k) : IntegrableOn (gh k) (Ioi 0) ∧ ∫ t in Ioi 0, gh k t = √π * (π / √k) := by
  have := inv_sub (fun u => π * exp (-(k/4) * u^2)) (Ioi 0) (by simp) (fun _ h => (mem_Ioi.1 h).ne') ((integrable_exp_neg_mul_sq (by positivity)).const_mul _).integrableOn
  --> this : IntegrableOn (fun t => (t ^ 2)⁻¹ * (π * rexp (-(k / 4) * t⁻¹ ^ 2))) (Ioi 0) volume ∧ ∫ (t : ℝ) in Ioi 0, (t ^ 2)⁻¹ * (π * rexp (-(k / 4) * t⁻¹ ^ 2)) = ∫ (t : ℝ) in (Ioi 0)⁻¹, π * rexp (-(k / 4) * t ^ 2)
  rw [gh_eq, this.2, show (Ioi (0:ℝ))⁻¹ = Ioi 0 by ext; simp, integral_const_mul, integral_gaussian_Ioi]
  --> ⊢ IntegrableOn (fun t => (t ^ 2)⁻¹ * (π * rexp (-(k / 4) * t⁻¹ ^ 2))) (Ioi 0) volume ∧ π * (√(π / (k / 4)) / 2) = √π * (π / √k)
  refine ⟨this.1, ?_⟩; norm_num [sqrt_div pi_pos.le]; /-> ⊢ π * (√π / (√k / 2) / 2) = √π * (π / √k) -/ field_simp
lemma gh1 (k) : IntegrableOn (gh k) (Ioi 0.002) ∧ ∫ t in Ioi 0.002, gh k t = π * (500 * boys 0 (k/4*250000)) := by
  have e : (Ioi (0.002:ℝ))⁻¹ = Ioo 0 500 := by rw [inv_Ioi₀] <;> norm_num
  have := inv_sub (fun u => π * exp (-(k/4) * u^2)) (Ioi 0.002) (by simp) (fun _ h => (lt_trans (by norm_num) h).ne') (e ▸ (Continuous.integrableOn_Icc (by fun_prop)).mono_set Ioo_subset_Icc_self)
  --> this : IntegrableOn (fun t => (t ^ 2)⁻¹ * (π * rexp (-(k / 4) * t⁻¹ ^ 2))) (Ioi 2e-3) volume ∧ ∫ (t : ℝ) in Ioi 2e-3, (t ^ 2)⁻¹ * (π * rexp (-(k / 4) * t⁻¹ ^ 2)) = ∫ (t : ℝ) in (Ioi 2e-3)⁻¹, π * rexp (-(k / 4) * t ^ 2)
  rw [gh_eq, this.2, e, integral_const_mul, ← integral_Ioc_eq_integral_Ioo, ← intervalIntegral.integral_of_le (by simp)]
  --> ⊢ IntegrableOn (fun t => (t ^ 2)⁻¹ * (π * rexp (-(k / 4) * t⁻¹ ^ 2))) (Ioi 2e-3) volume ∧ π * ∫ (x : ℝ) in 0..500, rexp (-(k / 4) * x ^ 2) = π * (500 * boys 0 (k / 4 * 250000))
  refine ⟨this.1, ?_⟩
  --> ⊢ π * ∫ (x : ℝ) in 0..500, rexp (-(k / 4) * x ^ 2) = π * (500 * boys 0 (k / 4 * 250000))
  have := intervalIntegral.mul_integral_comp_mul_left (a := 0) (b := 1) (c := 500) (f := fun u => exp (-(k/4) * u^2))
  --> this : 500 * ∫ (x : ℝ) in 0..1, rexp (-(k / 4) * (500 * x) ^ 2) = ∫ (x : ℝ) in 500 * 0..500 * 1, rexp (-(k / 4) * x ^ 2)
  rw [mul_zero, mul_one] at this; rw [← this, boys]; congr 3; ext; /-> this : 500 * ∫ (x : ℝ) in 0..1, rexp (-(k / 4) * (500 * x) ^ 2) = ∫ (x : ℝ) in 0..500, rexp (-(k / 4) * x ^ 2)  ⊢ rexp (-(k / 4) * (500 * x✝) ^ 2) = x✝ ^ (2 * 0) * rexp (-(k / 4 * 250000) * x✝ ^ 2) -/ ring_nf
lemma nrm_eq : nrm = rr 32 32 := rfl
irreducible_def R65 : Finset (ℕ × ℕ) := Finset.range 65 ×ˢ .range 65
lemma TP65 (c x) : TP 65 32 c x = ∑ p ∈ R65, c p.1 p.2 * E2 (kx p.1 32 Lx) (kx p.2 32 Ly) x := by rw [TP, R65_def, Finset.sum_product]
def nn : ℝ := (√(AA * nrm))⁻¹
def ph (x) := nn * Bx.indicator PP x
def nu : Measure Space := volume.withDensity fun x => .ofReal (ph x ^ 2)
@[fun_prop] lemma ph_m : Measurable ph := (PP_c.measurable.indicator Bx_open.measurableSet).const_mul _
lemma nu_int {E} [NormedAddCommGroup E] [NormedSpace ℝ E] (f : Space → E) : ∫ x, f x ∂nu = ∫ x, ph x ^ 2 • f x := by
  rw [nu, integral_withDensity_eq_integral_toReal_smul (by fun_prop) (by simp)]; /-> ⊢ ∫ (x : Space), (ENNReal.ofReal (ph x ^ 2)).toReal • f x ∂volume = ∫ (x : Space), ph x ^ 2 • f x -/ simp only [ENNReal.toReal_ofReal (sq_nonneg _)]
lemma ph_s (x) (h : 25 < ‖x‖) : ph x = 0 := by simp [ph, mt Bx_le h.not_ge]
lemma nu_ae : ∀ᵐ x ∂nu, ‖x‖ ≤ 25 := (ae_withDensity_iff (by fun_prop)).2 (.of_forall fun x h => not_lt.1 fun a => h (by simp [ph_s x a]))
lemma sum_inj_le {α β} [DecidableEq β] {s : Finset α} {t : Finset β} {f : α → ℝ} {g : β → ℝ} (e : α → β) (i : InjOn e s) (u : s.image e ⊆ t) (h : ∀ a ∈ s, f a ≤ g (e a)) (p : ∀ b ∈ t, b ∉ s.image e → 0 ≤ g b) : ∑ a ∈ s, f a ≤ ∑ b ∈ t, g b :=
  (Finset.sum_le_sum h).trans ((Finset.sum_image i).ge.trans (Finset.sum_le_sum_of_subset_of_nonneg u p))
lemma ph_per (S : Finset _) (x) : ∑ r ∈ S, ph (x - site r)^2 ≤ ∑ c ∈ ({0,1} ×ˢ {0,1} : Finset (ℤ×ℤ)), (nn * PP (x - site ![c.1, c.2]))^2 := by
  classical
  rw [← Finset.sum_filter_of_ne (p := fun r => x - site r ∈ Bx) (by simp +contextual [ph])]
  --> ⊢ ∑ x_1 ∈ S with x - site x_1 ∈ Bx, ph (x - site x_1) ^ 2 ≤ …
  have q (r : Fin 2 → ℤ) : site r 0 = site ![(r 0 + r 1/2)%2, r 1 % 2] 0 + 2 * ((r 0 + r 1/2)/2 : ℤ) * Lx ∧ site r 1 = site ![(r 0 + r 1/2)%2, r 1 % 2] 1 + 2 * (r 1/2 : ℤ) * Ly := by
    simp [site0, site1, Int.emod_def]; /-> ⊢ (↑(r 0) + ↑(r 1) / 2) * Lx = (↑(r 0) + ↑(r 1 / 2) - 2 * ↑((r 0 + r 1 / 2) / 2) + (↑(r 1) - 2 * ↑(r 1 / 2)) / 2) * Lx + 2 * ↑((r 0 + r 1 / 2) / 2) * Lx ∧ ↑(r 1) * Ly = (↑(r 1) - 2 * ↑(r 1 / 2)) * Ly + 2 * ↑(r 1 / 2) * Ly -/ constructor <;> ring
  have u {x y L : ℝ} {i j : ℤ} (a : |x - (y + 2*i*L)| < L) (b : |x - (y + 2*j*L)| < L) : i < j + 1 := by
    rw [abs_lt] at a b; rify; /-> a : -L < x - (y + 2 * ↑i * L) ∧ x - (y + 2 * ↑i * L) < L;  b : -L < x - (y + 2 * ↑j * L) ∧ x - (y + 2 * ↑j * L) < L  ⊢ ↑i < ↑j + 1 -/ nlinarith
  refine sum_inj_le (fun r => ((r 0 + r 1/2)%2, r 1 % 2)) (fun a ha b hb e => ?_) (Finset.image_subset_iff.2 fun r _ => by simp; omega) (fun r hr => ?_) fun _ _ _ => sq_nonneg _
  --> a : Fin 2 → ℤ;  ha : a ∈ ↑({x_1 ∈ S | x - site x_1 ∈ Bx});  b : Fin 2 → ℤ
  --> hb : b ∈ ↑({x_1 ∈ S | x - site x_1 ∈ Bx})
  --> e : (fun r => ((r 0 + r 1 / 2) % 2, r 1 % 2)) a = (fun r => ((r 0 + r 1 / 2) % 2, r 1 % 2)) b
  --> ⊢ a = b
  · simp only [Prod.mk.injEq] at e
    --> e : (a 0 + a 1 / 2) % 2 = (b 0 + b 1 / 2) % 2 ∧ a 1 % 2 = b 1 % 2
    obtain ⟨-, a0, a1⟩ := Finset.mem_filter.1 ha; obtain ⟨-, b0, b1⟩ := Finset.mem_filter.1 hb
    --> a0 : |(x - site a).ofLp 0| < Lx;  a1 : |(x - site a).ofLp 1| < Ly;  b0 : |(x - site b).ofLp 0| < Lx
    --> b1 : |(x - site b).ofLp 1| < Ly
    simp only [PiLp.sub_apply, q a, q b, e] at a0 a1 b0 b1
    --> a0 : |x.ofLp 0 - ((site ![(b 0 + b 1 / 2) % 2, b 1 % 2]).ofLp 0 + 2 * ↑((a 0 + a 1 / 2) / 2) * Lx)| < Lx
    --> a1 : |x.ofLp 1 - ((site ![(b 0 + b 1 / 2) % 2, b 1 % 2]).ofLp 1 + 2 * ↑(a 1 / 2) * Ly)| < Ly
    --> b0 : |x.ofLp 0 - ((site ![(b 0 + b 1 / 2) % 2, b 1 % 2]).ofLp 0 + 2 * ↑((b 0 + b 1 / 2) / 2) * Lx)| < Lx
    --> b1 : |x.ofLp 1 - ((site ![(b 0 + b 1 / 2) % 2, b 1 % 2]).ofLp 1 + 2 * ↑(b 1 / 2) * Ly)| < Ly
    have := u a0 b0; have := u b0 a0; have := u a1 b1; have := u b1 a1
    --> this✝² : (a 0 + a 1 / 2) / 2 < (b 0 + b 1 / 2) / 2 + 1
    --> this✝¹ : (b 0 + b 1 / 2) / 2 < (a 0 + a 1 / 2) / 2 + 1;  this✝ : a 1 / 2 < b 1 / 2 + 1
    --> this : b 1 / 2 < a 1 / 2 + 1
    simp [funext_iff]; /-> ⊢ a 0 = b 0 ∧ a 1 = b 1 -/ omega
  --> r : Fin 2 → ℤ;  hr : r ∈ {x_1 ∈ S | x - site x_1 ∈ Bx}
  --> ⊢ ph (x - site r) ^ 2 ≤ (nn * PP (x - site ![((r 0 + r 1 / 2) % 2, r 1 % 2).1, ((r 0 + r 1 / 2) % 2, r 1 % 2).2])) ^ 2
  · rw [ph, indicator_of_mem (Finset.mem_filter.1 hr).2, PP_per _ (x - site ![(r 0 + r 1/2)%2, r 1 % 2]) (-((r 0 + r 1/2)/2)) (-(r 1/2))] <;> simp [q r] <;> ring
variable (F : FU)
include F
lemma PP_eq (x) : PP x = TP 33 16 cc x := by
  apply Complex.conj_eq_iff_re.1
  --> ⊢ (starRingEnd ℂ) (TP 33 16 cc x) = TP 33 16 cc x
  rw [TP, map_sum, ← Finset.sum_range_reflect]; congr! 1 with a ha
  --> a : ℕ;  ha : a ∈ Finset.range 33
  --> ⊢ (starRingEnd ℂ) (∑ b ∈ Finset.range 33, cc (33 - 1 - a) b * E2 (kx (33 - 1 - a) 16 Lx) (kx b 16 Ly) x) = ∑ b ∈ Finset.range 33, cc a b * E2 (kx a 16 Lx) (kx b 16 Ly) x
  rw [map_sum, ← Finset.sum_range_reflect]; congr! 1 with b hb
  --> b : ℕ;  hb : b ∈ Finset.range 33
  --> ⊢ (starRingEnd ℂ) (cc (33 - 1 - a) (33 - 1 - b) * E2 (kx (33 - 1 - a) 16 Lx) (kx (33 - 1 - b) 16 Ly) x) = …
  rw [Finset.mem_range] at *
  --> ha : a < 33;  hb : b < 33
  rw [map_mul]; congr 1
  --> ⊢ (starRingEnd ℂ) (cc (33 - 1 - a) (33 - 1 - b)) = cc a b
  · simp [Complex.ext_iff, cc, F.f0 a ha b hb]
  --> ⊢ (starRingEnd ℂ) (E2 (kx (33 - 1 - a) 16 Lx) (kx (33 - 1 - b) 16 Ly) x) = E2 (kx a 16 Lx) (kx b 16 Ly) x
  · simp [E2, EE_conj, kx, Nat.cast_sub (Nat.le_of_lt_succ ha), Nat.cast_sub (Nat.le_of_lt_succ hb)]; /-> ⊢ EE (-((32 - ↑b - 16) * π / Ly * x.ofLp 1) + -((32 - ↑a - 16) * π / Lx * x.ofLp 0)) = EE ((↑a - 16) * π / Lx * x.ofLp 0 + (↑b - 16) * π / Ly * x.ofLp 1) -/ ring_nf
lemma PP_d (x v) : fderiv ℝ PP x v = TP 33 16 (fun a b => cc a b * ((kx a 16 Lx * v 0 + kx b 16 Ly * v 1 : ℝ) * .I)) x := by
  have := HasDerivAt.ofReal_comp ((PP_cd.differentiable one_ne_zero x).hasFDerivAt.hasLineDerivAt v)
  --> this : HasDerivAt (fun y => ↑(PP (x + y • v))) (↑((fderiv ℝ PP x) v)) 0
  simp only [PP_eq F] at this
  --> this : HasDerivAt (fun y => TP 33 16 cc (x + y • v)) (↑((fderiv ℝ PP x) v)) 0
  refine this.unique (.fun_sum fun a _ => .fun_sum fun b _ => ?_)
  --> a : ℕ;  x✝¹ : a ∈ Finset.range 33;  b : ℕ;  x✝ : b ∈ Finset.range 33
  --> ⊢ HasDerivAt (fun y => cc a b * E2 (kx a 16 Lx) (kx b 16 Ly) (x + y • v)) (… a b * E2 (kx a 16 Lx) (kx b 16 Ly) x) 0
  have d (k) := ((hasDerivAt_id' (0:ℝ)).mul_const (v k)).const_add (x k)
  --> d : ∀ (k : Fin 2), HasDerivAt (fun x_1 => x.ofLp k + x_1 * v.ofLp k) (1 * v.ofLp k) 0
  refine (((((d 0).const_mul (kx a 16 Lx)).add ((d 1).const_mul (kx b 16 Ly))).ofReal_comp.mul_const Complex.I).cexp.const_mul (cc a b)).congr_deriv ?_
  --> ⊢ cc a b * (Complex.exp (↑(((fun y => kx a 16 Lx * (x.ofLp 0 + y * v.ofLp 0)) + fun y => kx b 16 Ly * (x.ofLp 1 + y * v.ofLp 1)) 0) * Complex.I) * (↑(kx a 16 Lx * (1 * v.ofLp 0) + kx b 16 Ly * (1 * v.ofLp 1)) * Complex.I)) = … * E2 (kx a 16 Lx) (kx b 16 Ly) x
  simp [E2, EE]; /-> ⊢ cc a b * (Complex.exp ((↑(kx a 16 Lx) * ↑(x.ofLp 0) + ↑(kx b 16 Ly) * ↑(x.ofLp 1)) * Complex.I) * ((↑(kx a 16 Lx) * ↑(v.ofLp 0) + ↑(kx b 16 Ly) * ↑(v.ofLp 1)) * Complex.I)) = cc a b * ((↑(kx a 16 Lx) * ↑(v.ofLp 0) + ↑(kx b 16 Ly) * ↑(v.ofLp 1)) * Complex.I) * Complex.exp ((↑(kx a 16 Lx) * ↑(x.ofLp 0) + ↑(kx b 16 Ly) * ↑(x.ofLp 1)) * Complex.I) -/ ring
lemma TP_bd (x : Space) (h : |x 0| = Lx ∨ |x 1| = Ly) (p q) (hp : p < 2) (hq : q < 2) : TP 33 16 (fun a b => cc a b * ((a-16)^p * (b-16)^q)) x = 0 := by
  obtain h | h := h
  --> h : |x.ofLp 0| = Lx
  · rw [TP, Finset.sum_comm]; refine Finset.sum_eq_zero fun b hb => ?_
    --> b : ℕ;  hb : b ∈ Finset.range 33
    --> ⊢ ∑ x_1 ∈ Finset.range 33, cc x_1 b * ((↑x_1 - 16) ^ p * (↑b - 16) ^ q) * E2 (kx x_1 16 Lx) (kx b 16 Ly) x = 0
    have : ∑ a ∈ .range 33, cc a b * (sg a * (a-16)^p : ℝ) = 0 := by simpa [Complex.ext_iff, -Complex.ofReal_mul, cc] using F.f1 b (by simpa using hb) p hp
    rw [← zero_mul ((b-16)^q * EE (kx b 16 Ly * x 1)), ← this, Finset.sum_mul]; congr! 1
    --> a✝ : x✝ ∈ Finset.range 33
    --> ⊢ cc x✝ b * ((↑x✝ - 16) ^ p * (↑b - 16) ^ q) * E2 (kx x✝ 16 Lx) (kx b 16 Ly) x = cc x✝ b * ↑(sg x✝ * (↑x✝ - 16) ^ p) * ((↑b - 16) ^ q * EE (kx b 16 Ly * x.ofLp 1))
    simp [E2, EE_add, EE_L _ Lx0 h]; /-> ⊢ … * (↑(sg x✝) * EE (kx b 16 Ly * x.ofLp 1)) = cc x✝ b * (↑(sg x✝) * (↑x✝ - 16) ^ p) * … -/ ring
  --> h : |x.ofLp 1| = Ly
  · refine Finset.sum_eq_zero fun b hb => ?_
    --> b : ℕ;  hb : b ∈ Finset.range 33
    --> ⊢ ∑ b_1 ∈ Finset.range 33, … b b_1 * E2 (kx b 16 Lx) (kx b_1 16 Ly) x = 0
    have : ∑ a ∈ .range 33, cc b a * (sg a * (a-16)^q : ℝ) = 0 := by simpa [Complex.ext_iff, -Complex.ofReal_mul, cc] using F.f2 b (by simpa using hb) q hq
    rw [← zero_mul ((b-16)^p * EE (kx b 16 Lx * x 0)), ← this, Finset.sum_mul]; congr! 1
    --> a✝ : x✝ ∈ Finset.range 33
    --> ⊢ … b x✝ * E2 (kx b 16 Lx) (kx x✝ 16 Ly) x = cc b x✝ * ↑(sg x✝ * (↑x✝ - 16) ^ q) * ((↑b - 16) ^ p * EE (kx b 16 Lx * x.ofLp 0))
    simp [E2, EE_add, EE_L _ Ly0 h]; /-> ⊢ cc b x✝ * ((↑b - 16) ^ p * (↑x✝ - 16) ^ q) * (EE (kx b 16 Lx * x.ofLp 0) * ↑(sg x✝)) = cc b x✝ * (↑(sg x✝) * (↑x✝ - 16) ^ q) * … -/ ring
lemma PP_bd (x : Space) (h : |x 0| = Lx ∨ |x 1| = Ly) : PP x = 0 ∧ fderiv ℝ PP x = 0 := by
  have T := TP_bd F x h
  --> T : ∀ (p q : ℕ), p < 2 → q < 2 → TP 33 16 (fun a b => cc a b * ((↑a - 16) ^ p * (↑b - 16) ^ q)) x = 0
  refine ⟨by simpa [← PP_eq F] using T 0 0, ?_⟩
  --> ⊢ fderiv ℝ PP x = 0
  ext v; apply Complex.ofReal_injective
  --> v : Space  ⊢ ↑((fderiv ℝ PP x) v) = ↑(0 v)
  have := congrArg₂ (· * (π/Lx*v 0*Complex.I) + · * (π/Ly*v 1*Complex.I)) (T 1 0 (by simp) (by simp)) (T 0 1 (by simp) (by simp))
  --> this : TP 33 16 (fun a b => cc a b * ((↑a - 16) ^ 1 * (↑b - 16) ^ 0)) x * (↑π / ↑Lx * ↑(v.ofLp 0) * Complex.I) + TP 33 16 (fun a b => cc a b * ((↑a - 16) ^ 0 * (↑b - 16) ^ 1)) x * (↑π / ↑Ly * ↑(v.ofLp 1) * Complex.I) = 0 * (↑π / ↑Lx * ↑(v.ofLp 0) * Complex.I) + 0 * (↑π / ↑Ly * ↑(v.ofLp 1) * Complex.I)
  refine Eq.trans ?_ (this.trans (by simp))
  --> ⊢ ↑((fderiv ℝ PP x) v) = TP 33 16 (fun a b => cc a b * ((↑a - 16) ^ 1 * (↑b - 16) ^ 0)) x * (↑π / ↑Lx * ↑(v.ofLp 0) * Complex.I) + TP 33 16 (fun a b => cc a b * ((↑a - 16) ^ 0 * (↑b - 16) ^ 1)) x * (↑π / ↑Ly * ↑(v.ofLp 1) * Complex.I)
  simp only [PP_d F, TP, Finset.sum_mul, ← Finset.sum_add_distrib]; congr! 2; simp [kx]; /-> x✝¹ : ℕ;  a✝¹ : x✝¹ ∈ Finset.range 33;  x✝ : ℕ;  a✝ : x✝ ∈ Finset.range 33  ⊢ cc x✝¹ x✝ * (((↑x✝¹ - 16) * ↑π / ↑Lx * ↑(v.ofLp 0) + (↑x✝ - 16) * ↑π / ↑Ly * ↑(v.ofLp 1)) * Complex.I) * E2 ((↑x✝¹ - 16) * π / Lx) ((↑x✝ - 16) * π / Ly) x = cc x✝¹ x✝ * (↑x✝¹ - 16) * E2 ((↑x✝¹ - 16) * π / Lx) ((↑x✝ - 16) * π / Ly) x * … + cc x✝¹ x✝ * (↑x✝ - 16) * E2 ((↑x✝¹ - 16) * π / Lx) ((↑x✝ - 16) * π / Ly) x * … -/ ring
lemma ph_cd : ContDiff ℝ 1 ph := contDiff_const.mul (cd_ind _ _ PP_cd fun x h => PP_bd F x (Bx_fr h))
lemma nn2 : nn^2 = (AA * nrm)⁻¹ := by rw [nn, inv_pow, sq_sqrt (mul_pos AA0 F.f4).le]
lemma PP_sq (x) : (PP x : ℂ)^2 = TP 65 32 rc x := by rw [PP_eq F, sq, TP_sq]
lemma nu_TP (f : Space → ℂ) (z) (h : ∫ x in Bx, TP 65 32 rc x * f x = AA * z) : ∫ x, f x ∂nu = z / nrm := by
  trans nn^2 • (AA * z); swap
  --> ⊢ nn ^ 2 • (↑AA * z) = z / ↑nrm
  · rw [nn2 F]; simp; /-> ⊢ (↑nrm)⁻¹ * (↑AA)⁻¹ * (↑AA * z) = z / ↑nrm -/ field_simp [Complex.ofReal_ne_zero.2 AA0.ne']
  --> ⊢ ∫ (x : Space), f x ∂nu = nn ^ 2 • (↑AA * z)
  rw [← h, nu_int, ← integral_smul, ← integral_indicator Bx_open.measurableSet]
  --> ⊢ ∫ (x : Space), ph x ^ 2 • f x = ∫ (x : Space), Bx.indicator (fun a => nn ^ 2 • (TP 65 32 rc a * f a)) x ∂volume
  congr 1; ext x; /-> x : Space  ⊢ ph x ^ 2 • f x = Bx.indicator (fun a => nn ^ 2 • (TP 65 32 rc a * f a)) x -/ by_cases h : x ∈ Bx <;> simp [ph, h, mul_pow, PP_sq F, mul_assoc]
lemma nu_co (a b) (ha : a < 65) (hb : b < 65) : ∫ x, E2 (kx a 32 Lx) (kx b 32 Ly) x ∂nu = conj (rc a b) / nrm := by
  simpa [integral_conj] using congrArg conj (nu_TP F _ _ (TP_co 65 32 rc a b ha hb))
lemma nu_prob : IsProbabilityMeasure nu := by
  have := congrArg Complex.re (nu_co F 32 32 (by simp) (by simp))
  --> this : (∫ (x : Space), E2 (kx 32 32 Lx) (kx 32 32 Ly) x ∂nu).re = ((starRingEnd ℂ) (rc 32 32) / ↑nrm).re
  simp [kx, E2, rc, ← nrm_eq, F.f4.ne'] at this
  --> this : nu.real univ = 1
  exact isProbabilityMeasure_iff_real.2 this
lemma E2_ible (p q) : Integrable (E2 p q) nu := have := nu_prob F; .of_bound (by fun_prop) 1 (by simp [E2])
lemma ph_pot : ∫ x, moire x ∂nu = pot := by
  let f (a b x) := (E2 (kx a 32 Lx) (kx b 32 Ly) x * EE (π/4)).re
  have I (a b) : Integrable (f a b) nu := ((E2_ible F _ _).mul_const _).re
  have e (a b) (ha : a < 65) (hb : b < 65) : ∫ x, f a b x ∂nu = wv a b := by
    refine (integral_re ((E2_ible F _ _).mul_const _)).trans ?_
    --> ⊢ RCLike.re (∫ (x : Space), E2 (kx a 32 Lx) (kx b 32 Ly) x * EE (π / 4) ∂nu) = wv a b
    rw [integral_mul_const, nu_co F a b ha hb]; simp [wv, rc]; /-> ⊢ rr a b / nrm * (√2 / 2) - -ri a b / nrm * (√2 / 2) = (rr a b * (√2 / 2) + ri a b * (√2 / 2)) / nrm -/ ring
  have this (x) : moire x = -2 * 0.0394 * (f 36 32 x + f 30 35 x + f 30 29 x) := by
    simp only [moire, wave, f, E2, ← EE_add, EE_re, kx, Lx, Ly]
    congrm _ * (cos ?_ + cos ?_ + cos ?_) <;> field_simp <;> push_cast <;> ring
  simp only [this, integral_const_mul]
  --> ⊢ -2 * 394e-4 * ∫ (a : Space), f 36 32 a + f 30 35 a + f 30 29 a ∂nu = pot
  rw [integral_add (by exact (I _ _).add (I _ _)) (I _ _), integral_add (I _ _) (I _ _)]; /-> ⊢ -2 * 394e-4 * (∫ (a : Space), f 36 32 a ∂nu + ∫ (a : Space), f 30 35 a ∂nu + ∫ (a : Space), f 30 29 a ∂nu) = pot -/ simp [e, pot]
lemma ph_kin : (∑ k, ∫ x, pd ph k x ^ 2) / 2 = kin := by
  have e (k x) : pd ph k x ^ 2 = nn^2 * Bx.indicator (fun x => pd PP k x * pd PP k x) x := by
    have a : EqOn (fderiv ℝ ph) (nn • fderiv ℝ PP) Bx := fun x h => by
      --> h : x ∈ Bx  ⊢ fderiv ℝ ph x = (nn • fderiv ℝ PP) x
      rw [← fderiv_const_smul_field]; /-> ⊢ fderiv ℝ ph x = fderiv ℝ (nn • PP) x -/ exact EventuallyEq.fderiv_eq (eventually_of_mem (Bx_open.mem_nhds h) fun y h => by simp [ph, h])
    by_cases h : x ∈ Bx; /-> h : x ∈ Bx -/ · simp [h, pd, a h]; /-> ⊢ (nn * (fderiv ℝ PP x) (EuclideanSpace.single k 1)) ^ 2 = nn ^ 2 * ((fderiv ℝ PP x) (EuclideanSpace.single k 1) * (fderiv ℝ PP x) (EuclideanSpace.single k 1)) -/ ring
    --> h : x ∉ Bx
    by_cases c : x ∈ closure Bx
    --> c : x ∈ closure Bx
    · simp [h, pd, a.closure ((ph_cd F).continuous_fderiv one_ne_zero) ((PP_cd.continuous_fderiv one_ne_zero).const_smul nn) c, PP_bd F x (Bx_fr (Bx_open.frontier_eq ▸ ⟨c, h⟩))]
    --> c : x ∉ closure Bx
    · simp [h, pd, fderiv_of_notMem_tsupport ℝ (f := ph) fun z => c (closure_mono (by simp +contextual [ph]) z)]
  simp only [e, integral_const_mul, integral_indicator Bx_open.measurableSet]
  --> ⊢ (∑ x, nn ^ 2 * ∫ (x_1 : Space) in Bx, pd PP x x_1 * pd PP x x_1 ∂volume) / 2 = kin
  simp only [pd, TP_par _ _ _ _ _ _ (PP_d F · _) (PP_d F · _), nn2 F, kin, Fin.sum_univ_two, Finset.mul_sum, ← Finset.sum_add_distrib, Finset.sum_div]
  congr! 2; simp [cc]; field_simp [AA0.ne']
lemma ph_o (r) (h : r ≠ 0) (e : Even (r 1)) : ∫ x, ph x * ph (x - site r) = 0 := by
  have := Lx0; have := Ly0
  --> this✝ : 0 < Lx;  this : 0 < Ly
  have s (u) : ∫ x, ph x * ph (x + u) = ∫ x, ph x * ph (x - u) := by rw [← integral_sub_right_eq_self _ u]; /-> ⊢ ∫ (x : Space), ph (x - u) * ph (x - u + u) ∂volume = ∫ (x : Space), ph x * ph (x - u) -/ simp [mul_comm]
  by_cases c : r 1 = 0 ∧ |r 0| = 1
  --> c : r 1 = 0 ∧ |r 0| = 1
  · have u0 : |site r 0| = Lx := by simp [site0, c, ← Int.cast_abs, Lx0.le]
    have u1 : site r 1 = 0 := by simp [site1, c]
    generalize site r = u at *
    --> u : Space;  u0 : |u.ofLp 0| = Lx;  u1 : u.ofLp 1 = 0  ⊢ ∫ (x : Space), ph x * ph (x - u) = 0
    have a := TP_par 33 16 cc (fun a b => cc a b * sg a) PP (fun x => PP (x - u)) (PP_eq F) fun x => by
      --> x : Space  ⊢ ↑(PP (x - u)) = TP 33 16 (fun a b => cc a b * ↑(sg a)) x
      simp only [PP_eq F, TP, E2_sub]; congr! 2; simp [E2.eq_1 _ _ u, u1, EE_L _ Lx0 u0]; /-> x✝¹ : ℕ;  a✝¹ : x✝¹ ∈ Finset.range 33;  x✝ : ℕ;  a✝ : x✝ ∈ Finset.range 33  ⊢ cc x✝¹ x✝ * (E2 (kx x✝¹ 16 Lx) (kx x✝ 16 Ly) x * ↑(sg x✝¹)) = cc x✝¹ x✝ * ↑(sg x✝¹) * E2 (kx x✝¹ 16 Lx) (kx x✝ 16 Ly) x -/ ring
    --> a : ∫ (x : Space) in Bx, PP x * PP (x - u) = AA * ∑ a ∈ Finset.range 33, ∑ b ∈ Finset.range 33, (cc a b * (starRingEnd ℂ) (cc a b * ↑(sg a))).re
    replace a : ∫ x in Bx, PP x * PP (x - u) = AA * 0 := by rw [a, ← F.f3]; congr! 3; simp [cc]; /-> x✝¹ : ℕ;  a✝¹ : x✝¹ ∈ Finset.range 33;  x✝ : ℕ;  a✝ : x✝ ∈ Finset.range 33  ⊢ cr x✝¹ x✝ * (cr x✝¹ x✝ * sg x✝¹) + ci x✝¹ x✝ * (ci x✝¹ x✝ * sg x✝¹) = (cr x✝¹ x✝ * cr x✝¹ x✝ + ci x✝¹ x✝ * ci x✝¹ x✝) * sg x✝¹ -/ ring
    have q := (abs_eq Lx0.le).1 u0
    --> q : u.ofLp 0 = Lx ∨ u.ofLp 0 = -Lx
    have b (x) : ph x * ph (x - u) + ph x * ph (x + u) = nn^2 * Bx.indicator (fun x => PP x * PP (x - u)) x := by
      by_cases h : x ∈ Bx; swap; /-> h : x ∉ Bx -/ · simp [ph, h]
      --> h : x ∈ Bx
      have p : PP (x + u) = PP (x - u) := by
        obtain q | q := q
        --> q : u.ofLp 0 = Lx
        exacts [PP_per _ _ 1 0 (by simp; linarith) (by simp [u1]), PP_per _ _ (-1) 0 (by simp; linarith) (by simp [u1])]
      classical
      by_cases z : x 0 = 0
      --> z : x.ofLp 0 = 0
      · simp [ph, indicator_apply, p, PP_bd F (x - u) (by simp [z, u0])]
      --> z : ¬x.ofLp 0 = 0
      have : x + u ∈ Bx ↔ x - u ∉ Bx := by have := abs_lt.1 h.1; simp only [Bx, mem_setOf, PiLp.add_apply, PiLp.sub_apply, u1, add_zero, sub_zero, h.2, and_true]; simp only [abs_lt]; /-> this : -Lx < x.ofLp 0 ∧ x.ofLp 0 < Lx  ⊢ -Lx < x.ofLp 0 + u.ofLp 0 ∧ x.ofLp 0 + u.ofLp 0 < Lx ↔ ¬(-Lx < x.ofLp 0 - u.ofLp 0 ∧ x.ofLp 0 - u.ofLp 0 < Lx) -/ exact (show ∀ a b L : ℝ, -L < a ∧ a < L → b = L ∨ b = -L → a ≠ 0 → (-L < a+b ∧ a+b < L ↔ ¬(-L < a-b ∧ a-b < L)) by clear * -; grind) _ _ _ this q z
      by_cases v : x - u ∈ Bx <;> simp [ph, h, v, this, p] <;> ring
    have C := (ph_cd F).continuous
    --> C : Continuous ph
    have I {f : Space → ℝ} (h : Continuous f) : Integrable fun x => ph x * f x := (C.mul h).integrable_of_hasCompactSupport (csupp ph_s).mul_right
    have := congrArg (integral volume) (funext b)
    --> this : ∫ (x : Space), ph x * ph (x - u) + ph x * ph (x + u) = ∫ (x : Space), nn ^ 2 * Bx.indicator (fun x => PP x * PP (x - u)) x
    rw [integral_add (I (by fun_prop)) (I (by fun_prop)), s, integral_const_mul, integral_indicator Bx_open.measurableSet, a] at this; /-> this : (∫ (a : Space), ph a * ph (a - u)) + ∫ (x : Space), ph x * ph (x - u) = nn ^ 2 * (AA * 0) -/ linarith
  --> c : ¬(r 1 = 0 ∧ |r 0| = 1)
  refine integral_eq_zero_of_ae (.of_forall fun x => by_contra fun z => c ?_)
  --> x : Space;  z : ¬(fun x => ph x * ph (x - site r)) x = 0 x  ⊢ r 1 = 0 ∧ |r 0| = 1
  have a : x ∈ Bx ∧ x - site r ∈ Bx := by simp [ph] at z; /-> z : (¬nn = 0 ∧ x ∈ Bx ∧ ¬PP x = 0) ∧ ¬nn = 0 ∧ x - site r ∈ Bx ∧ ¬PP (x - site r) = 0 -/ tauto
  have u {x L : ℝ} {i : ℤ} (a : |x| < L) (b : |x - i*L| < L) : -2 < i ∧ i < 2 := by
    rw [abs_lt] at a b; rify; /-> a : -L < x ∧ x < L;  b : -L < x - ↑i * L ∧ x - ↑i * L < L  ⊢ -2 < ↑i ∧ ↑i < 2 -/ constructor <;> nlinarith
  have r1 : r 1 = 0 := by have := u (i := r 1) a.1.2 (by simpa [site1] using a.2.2); rw [Int.even_iff] at e; /-> e : r 1 % 2 = 0;  this : -2 < r 1 ∧ r 1 < 2 -/ omega
  have := u (i := r 0) a.1.1 (by simpa [site0, r1] using a.2.1)
  --> this : -2 < r 0 ∧ r 0 < 2
  simp [funext_iff, r1, abs_eq] at h ⊢; /-> h : ¬r 0 = 0  ⊢ r 0 = 1 ∨ r 0 = -1 -/ omega
lemma conv_PP {t} (h : 0 < t) (x) : Integrable (fun y => ga t y * PP (x - y)^2) ∧ ∫ y, ga t y * PP (x - y)^2 = (TP 65 32 (fun a b => rc a b * gh (kx a 32 Lx^2 + kx b 32 Ly^2) t) x).re := by
  have I (p : ℕ × ℕ) (_ : p ∈ R65) : Integrable fun y => rc p.1 p.2 * E2 (kx p.1 32 Lx) (kx p.2 32 Ly) x * (ga t y * conj (E2 (kx p.1 32 Lx) (kx p.2 32 Ly) y)) :=
    ((ga_ible h).ofReal.mul_bdd (c := 1) (by fun_prop) (by simp [E2])).const_mul _
  have e (y) : ga t y * PP (x - y)^2 = RCLike.re (∑ p ∈ R65, rc p.1 p.2 * E2 (kx p.1 32 Lx) (kx p.2 32 Ly) x * (ga t y * conj (E2 (kx p.1 32 Lx) (kx p.2 32 Ly) y))) := by
    rw [RCLike.re_to_complex]; refine (Complex.ofReal_re _).symm.trans (congrArg Complex.re ?_)
    --> ⊢ ↑(ga t y * PP (x - y) ^ 2) = ∑ p ∈ R65, …
    push_cast; simp only [PP_sq F, TP65, Finset.sum_product, Finset.mul_sum, E2_sub]; congr! 1; /-> x✝ : ℕ × ℕ;  a✝ : x✝ ∈ R65  ⊢ ↑(ga t y) * (rc x✝.1 x✝.2 * (E2 (kx x✝.1 32 Lx) (kx x✝.2 32 Ly) x * (starRingEnd ℂ) (E2 (kx x✝.1 32 Lx) (kx x✝.2 32 Ly) y))) = rc x✝.1 x✝.2 * E2 (kx x✝.1 32 Lx) (kx x✝.2 32 Ly) x * (↑(ga t y) * (starRingEnd ℂ) (E2 (kx x✝.1 32 Lx) (kx x✝.2 32 Ly) y)) -/ ring
  simp only [e]; refine ⟨(integrable_finsetSum _ I).re, ?_⟩
  --> ⊢ ∫ (y : Space), RCLike.re (∑ p ∈ R65, rc p.1 p.2 * E2 (kx p.1 32 Lx) (kx p.2 32 Ly) x * (↑(ga t y) * (starRingEnd ℂ) (E2 (kx p.1 32 Lx) (kx p.2 32 Ly) y))) = …
  rw [integral_re (integrable_finsetSum _ I), integral_finsetSum _ I]
  --> ⊢ RCLike.re (∑ i ∈ R65, ∫ (a : Space), rc i.1 i.2 * E2 (kx i.1 32 Lx) (kx i.2 32 Ly) x * (↑(ga t a) * (starRingEnd ℂ) (E2 (kx i.1 32 Lx) (kx i.2 32 Ly) a))) = …
  simp only [integral_const_mul, ga_ft h, TP65, Finset.sum_product, mul_right_comm, RCLike.re_to_complex]
lemma ph_ee {t} (h : 0 < t) (S : Finset _) : ∑ r ∈ S, en t nu (sh nu r) ≤ ∑ p ∈ R65, cw p.1 p.2 * gh (kx p.1 32 Lx^2 + kx p.2 32 Ly^2) t := by
  have := nu_prob F
  --> this : IsProbabilityMeasure nu
  have C := (ph_cd F).continuous
  --> C : Continuous ph
  let f (u x) := TP 65 32 (fun a b => rc a b * gh (kx a 32 Lx^2 + kx b 32 Ly^2) t) (x - u)
  have I (u) : Integrable (f u) nu := by
    simp only [f, TP65, E2_sub]; /-> ⊢ Integrable (fun x => ∑ x_1 ∈ R65, rc x_1.1 x_1.2 * ↑(gh (kx x_1.1 32 Lx ^ 2 + kx x_1.2 32 Ly ^ 2) t) * (E2 (kx x_1.1 32 Lx) (kx x_1.2 32 Ly) x * (starRingEnd ℂ) (E2 (kx x_1.1 32 Lx) (kx x_1.2 32 Ly) u))) nu -/ exact integrable_finsetSum _ fun _ _ => ((E2_ible F _ _).mul_const _).const_mul _
  have J (u) : ∫ x, f u x ∂nu = ∑ p ∈ R65, rc p.1 p.2 * gh (kx p.1 32 Lx^2 + kx p.2 32 Ly^2) t * (conj (rc p.1 p.2) / nrm * conj (E2 (kx p.1 32 Lx) (kx p.2 32 Ly) u)) := by
    simp only [f, TP65, E2_sub, ← Finset.sum_product']
    --> ⊢ ∫ (x : Space), ∑ x_1 ∈ R65, rc x_1.1 x_1.2 * ↑(gh (kx x_1.1 32 Lx ^ 2 + kx x_1.2 32 Ly ^ 2) t) * (E2 (kx x_1.1 32 Lx) (kx x_1.2 32 Ly) x * (starRingEnd ℂ) (E2 (kx x_1.1 32 Lx) (kx x_1.2 32 Ly) u)) ∂nu = …
    rw [integral_finsetSum _ fun _ _ => ((E2_ible F _ _).mul_const _).const_mul _]; congr! 1 with p h
    --> p : ℕ × ℕ;  h : p ∈ R65
    --> ⊢ ∫ (a : Space), … * (E2 (kx p.1 32 Lx) (kx p.2 32 Ly) a * …) ∂nu = rc p.1 p.2 * ↑(gh (kx p.1 32 Lx ^ 2 + kx p.2 32 Ly ^ 2) t) * ((starRingEnd ℂ) (rc p.1 p.2) / ↑nrm * (starRingEnd ℂ) (E2 (kx p.1 32 Lx) (kx p.2 32 Ly) u))
    simp [R65_def] at h; /-> h : p.1 < 65 ∧ p.2 < 65 -/ rw [integral_const_mul, integral_mul_const, nu_co F _ _ h.1 h.2]
  have K (c : ℤ × ℤ) (_ : c ∈ ({0,1} ×ˢ {0,1} : Finset (ℤ×ℤ))) := (I (site ![c.1, c.2])).re.const_mul (nn^2)
  --> K : ∀ c ∈ {0, 1} ×ˢ {0, 1}, Integrable (fun x => nn ^ 2 * RCLike.re (f (site ![c.1, c.2]) x)) nu
  unfold en; rw [← integral_finsetSum _ fun r _ => bdd_ible ((sh nu r).real univ) (fun _ => by rw [pt_abs]; /-> r : Fin 2 → ℤ;  x✝¹ : r ∈ S;  x✝ : Space  ⊢ pt t (sh nu r) x✝ ≤ (sh nu r).real univ -/ apply pt_le)]
  --> ⊢ ∫ (a : Space), ∑ i ∈ S, pt t (sh nu i) a ∂nu ≤ …
  refine (integral_mono_of_nonneg (.of_forall fun _ => Finset.sum_nonneg fun _ _ => pt_nn ..) (integrable_finsetSum _ K) (.of_forall fun x => ?_)).trans_eq ?_
  --> x : Space
  --> ⊢ (fun x => ∑ i ∈ S, pt t (sh nu i) x) x ≤ (fun a => ∑ i ∈ {0, 1} ×ˢ {0, 1}, nn ^ 2 * RCLike.re (f (site ![i.1, i.2]) a)) x
  · have e (r) : pt t (sh nu r) x = ∫ y, ga t y * ph (x - y - site r)^2 := by
      rw [pt, sh_int, nu_int, ← integral_sub_left_eq_self _ _ (x - site r)]; /-> ⊢ ∫ (x_1 : Space), ph (x - site r - x_1) ^ 2 • ga t (x - (x - site r - x_1 + site r)) ∂volume = … -/ simp [sub_right_comm x (site r), mul_comm]
    have L (c : ℤ × ℤ) (_ : c ∈ ({0,1} ×ˢ {0,1} : Finset (ℤ×ℤ))) := (conv_PP F h (x - site ![c.1, c.2])).1.const_mul (nn^2)
    --> L : ∀ c ∈ {0, 1} ×ˢ {0, 1}, Integrable (fun x_2 => nn ^ 2 * (ga t x_2 * PP (x - site ![c.1, c.2] - x_2) ^ 2)) volume
    simp only [f, RCLike.re_to_complex, ← (conv_PP F h _).2, e, ← integral_const_mul]
    --> ⊢ ∑ x_1 ∈ S, ∫ (y : Space), ga t y * ph (x - y - site x_1) ^ 2 ≤ ∑ x_1 ∈ {0, 1} ×ˢ {0, 1}, ∫ (a : Space), nn ^ 2 * (ga t a * PP (x - site ![x_1.1, x_1.2] - a) ^ 2)
    rw [← integral_finsetSum _ L, ← integral_finsetSum]
    --> ⊢ ∫ (a : Space), ∑ i ∈ S, ga t a * ph (x - a - site i) ^ 2 ≤ ∫ (a : Space), ∑ i ∈ {0, 1} ×ˢ {0, 1}, nn ^ 2 * (ga t a * PP (x - site ![i.1, i.2] - a) ^ 2)
    · refine integral_mono_of_nonneg (.of_forall fun _ => by unfold ga; positivity) (integrable_finsetSum _ L) (.of_forall fun y => ?_)
      --> y : Space  ⊢ (fun a => …) y ≤ (fun a => …) y
      simp only [mul_left_comm (nn^2), ← mul_pow, ← Finset.mul_sum, sub_right_comm x (site _)]
      --> ⊢ ga t y * ∑ i ∈ S, ph (x - y - site i) ^ 2 ≤ ga t y * ∑ i ∈ {0, 1} ×ˢ {0, 1}, (nn * PP (x - y - site ![i.1, i.2])) ^ 2
      exact mul_le_mul_of_nonneg_left (ph_per S _) (ga_pos ..).le
    --> ⊢ ∀ i ∈ S, Integrable (fun y => ga t y * ph (x - y - site i) ^ 2) volume
    · obtain ⟨M, hM⟩ := C.bounded_above_of_compact_support (csupp ph_s)
      --> M : ℝ;  hM : ∀ (x : Space), ‖ph x‖ ≤ M
      exact fun r _ => (ga_ible h).mul_bdd (c := M^2) (by fun_prop) (.of_forall fun y => by grw [norm_pow, hM])
  --> ⊢ ∫ (a : Space), ∑ i ∈ {0, 1} ×ˢ {0, 1}, nn ^ 2 * RCLike.re (f (site ![i.1, i.2]) a) ∂nu = …
  rw [integral_finsetSum _ K]; simp only [integral_const_mul, integral_re (I _), J, map_sum, Finset.mul_sum]
  --> ⊢ ∑ x ∈ {0, 1} ×ˢ {0, 1}, ∑ i ∈ R65, nn ^ 2 * RCLike.re (rc i.1 i.2 * ↑(gh (kx i.1 32 Lx ^ 2 + kx i.2 32 Ly ^ 2) t) * ((starRingEnd ℂ) (rc i.1 i.2) / ↑nrm * (starRingEnd ℂ) (E2 (kx i.1 32 Lx) (kx i.2 32 Ly) (site ![x.1, x.2])))) = …
  rw [Finset.sum_comm]; congr! 1
  --> x✝ : ℕ × ℕ;  a✝ : x✝ ∈ R65
  --> ⊢ ∑ x ∈ {0, 1} ×ˢ {0, 1}, nn ^ 2 * RCLike.re (rc x✝.1 x✝.2 * ↑(gh (kx x✝.1 32 Lx ^ 2 + kx x✝.2 32 Ly ^ 2) t) * ((starRingEnd ℂ) (rc x✝.1 x✝.2) / ↑nrm * (starRingEnd ℂ) (E2 (kx x✝.1 32 Lx) (kx x✝.2 32 Ly) (site ![x.1, x.2])))) = cw x✝.1 x✝.2 * gh (kx x✝.1 32 Lx ^ 2 + kx x✝.2 32 Ly ^ 2) t
  simp [Finset.sum_product, nn2 F, cw, rc, E2, site0, site1, AA]; ring_nf
lemma ph_ft (i j) : Complex.normSq (∫ x, conj (E2 (kx i 700 1000) (kx j 700 1000) x) ∂nu) = ft i j := by
  rw [nu_TP F _ _ (TP_ft ..)]
  --> ⊢ Complex.normSq ((∑ a ∈ Finset.range 65, ∑ b ∈ Finset.range 65, rc a b * (↑(sinc ((kx b 32 Ly - kx j 700 1000) * Ly)) * ↑(sinc ((kx a 32 Lx - kx i 700 1000) * Lx)))) / ↑nrm) = ft i j
  have this (i a L) : sn i a L = sinc ((kx a 32 L - kx i 700 1000) * L) := rfl
  rw [Complex.normSq_apply]; simp [ft, sq, sr, si, snx, this, rc, Finset.sum_mul, mul_assoc]
theorem upperF : ¬Claim (-0.122963) := by
  intro H
  --> H : Claim (-0.122963)  ⊢ False
  have := nu_prob F
  --> this : IsProbabilityMeasure nu
  obtain ⟨M, hM⟩ : ∃ M, 1401 = M := ⟨_, rfl⟩
  let A (p : ℕ × ℕ) (t) := if p.1 = 32 ∧ p.2 = 32 then 0 else cw p.1 p.2 * gh (kx p.1 32 Lx^2 + kx p.2 32 Ly^2) t
  have a (p) : Integrable (A p) (volume.restrict (Ioi 0)) ∧ ∫ t in Ioi 0, A p t = √π * if p.1 = 32 ∧ p.2 = 32 then 0 else cw p.1 p.2 * π / √(kx p.1 32 Lx^2 + kx p.2 32 Ly^2) := by
    simp only [A]; split_ifs with h; /-> h : p.1 = 32 ∧ p.2 = 32  ⊢ Integrable (fun t => 0) (volume.restrict (Ioi 0)) ∧ ∫ (t : ℝ) in Ioi 0, 0 = √π * 0 -/ · simp
    --> h : ¬(p.1 = 32 ∧ p.2 = 32)
    --> ⊢ Integrable (fun t => cw p.1 p.2 * gh … t) (volume.restrict (Ioi 0)) ∧ ∫ (t : ℝ) in Ioi 0, cw p.1 p.2 * gh (kx p.1 32 Lx ^ 2 + kx p.2 32 Ly ^ 2) t = √π * (cw p.1 p.2 * π / √(kx p.1 32 Lx ^ 2 + kx p.2 32 Ly ^ 2))
    have k (a L) (h : a ≠ 32) (l : 0 < L) : kx a 32 L ≠ 0 := by simp [kx, l.ne', sub_eq_zero]; /-> ⊢ ¬↑a = 32 -/ exact_mod_cast h
    have := @gh0 (kx p.1 32 Lx^2 + kx p.2 32 Ly^2) (by obtain h | h := not_and_or.1 h <;> have := k _ _ h Lx0 <;> have := k _ _ h Ly0 <;> positivity)
    --> this : IntegrableOn (gh (kx p.1 32 Lx ^ 2 + kx p.2 32 Ly ^ 2)) (Ioi 0) volume ∧ ∫ (t : ℝ) in Ioi 0, gh (kx p.1 32 Lx ^ 2 + kx p.2 32 Ly ^ 2) t = √π * (π / √(kx p.1 32 Lx ^ 2 + kx p.2 32 Ly ^ 2))
    exact ⟨this.1.const_mul _, by rw [integral_const_mul, this.2]; /-> ⊢ cw p.1 p.2 * (√π * (π / …)) = √π * (cw p.1 p.2 * π / √(kx p.1 32 Lx ^ 2 + kx p.2 32 Ly ^ 2)) -/ ring⟩
  have b (p : ℕ × ℕ) (_ : p ∈ Finset.range M ×ˢ .range M) := (gh1 (kx p.1 700 1000^2 + kx p.2 700 1000^2)).1.const_mul (ft p.1 p.2 / 4000000)
  --> b : ∀ p ∈ Finset.range M ×ˢ Finset.range M, Integrable (fun x => ft p.1 p.2 / 4000000 * gh (kx p.1 700 1000 ^ 2 + kx p.2 700 1000 ^ 2) x) (volume.restrict (Ioi 2e-3))
  let B (t) := ∑ p ∈ Finset.range M ×ˢ .range M, ft p.1 p.2 / 4000000 * gh (kx p.1 700 1000^2 + kx p.2 700 1000^2) t - 6e-10/π * gh 0 t
  let S (t : ℝ) := if t ≤ 0.002 then 1 - 2500*t^2 else B t
  have e1 : EqOn S (fun t => 1 - 2500*t^2) (Ioc 0 0.002) := fun t h => if_pos h.2
  have e2 : EqOn S B (Ioi 0.002) := fun t h => if_neg (not_le.2 h)
  have I1 : IntegrableOn S (Ioc 0 0.002) := .congr_fun (Continuous.integrableOn_Ioc (by fun_prop)) e1.symm (by simp)
  have I2 : IntegrableOn S (Ioi 0.002) := .congr_fun ((integrable_finsetSum _ b).sub ((gh1 0).1.const_mul _)) e2.symm (by simp)
  have U := Ioc_union_Ioi_eq_Ioi (show (0:ℝ) ≤ 0.002 by norm_num)
  --> U : Ioc 0 2e-3 ∪ Ioi 2e-3 = Ioi 0
  have I := U ▸ I1.union I2
  --> I : IntegrableOn S (Ioi 0) volume
  have s : slf + 0.001993 ≤ ∫ t in Ioi 0, S t := by
    rw [← U, setIntegral_union Ioc_disjoint_Ioi_same (by simp) I1 I2, setIntegral_congr_fun (by simp) e1, setIntegral_congr_fun (by simp) e2, ← intervalIntegral.integral_of_le (by norm_num),
      integral_sub (integrable_finsetSum _ b) ((gh1 0).1.const_mul _), integral_finsetSum _ b, intervalIntegral.integral_sub (by simp) (by simp)]
    --> ⊢ slf + 1993e-6 ≤ ((∫ (x : ℝ) in 0..2e-3, 1) - ∫ (x : ℝ) in 0..2e-3, 2500 * x ^ 2) + ((∑ i ∈ Finset.range M ×ˢ Finset.range M, ∫ (a : ℝ) in Ioi 2e-3, ft i.1 i.2 / 4000000 * gh (kx i.1 700 1000 ^ 2 + kx i.2 700 1000 ^ 2) a) - ∫ (a : ℝ) in Ioi 2e-3, 6e-10 / π * gh 0 a)
    simp only [integral_const_mul, (gh1 _).2]
    --> ⊢ slf + 1993e-6 ≤ … + (∑ x ∈ Finset.range M ×ˢ Finset.range M, ft x.1 x.2 / 4000000 * (π * (500 * boys 0 ((kx x.1 700 1000 ^ 2 + kx x.2 700 1000 ^ 2) / 4 * 250000))) - 6e-10 / π * (π * (500 * boys 0 (0 / 4 * 250000))))
    rw [show Finset.sum _ _ = slf by rw [slf, hM, Finset.sum_product]; congr! 2; norm_num; /-> a✝¹ : x✝¹ ∈ Finset.range M;  a✝ : x✝ ∈ Finset.range M  ⊢ ft x✝¹ x✝ / 4000000 * (π * (500 * boys 0 ((kx x✝¹ 700 1000 ^ 2 + kx x✝ 700 1000 ^ 2) / 4 * 250000))) = ft x✝¹ x✝ * (π / 4000000) * (500 * boys 0 ((kx x✝¹ 700 1000 ^ 2 + kx x✝ 700 1000 ^ 2) / 4 * 250000)) -/ ring]
    --> ⊢ slf + 1993e-6 ≤ … + (slf - …)
    norm_num [boys]; field_simp; /-> ⊢ (slf * 1000000 + 1993) * 150000 * 5000000000 ≤ 1000000 * (299 * 5000000000 + 150000 * (slf * 5000000000 - 3 * 500)) -/ linarith
  have J := integrable_finsetSum (Finset.range 65 ×ˢ .range 65) fun p _ => (a p).1
  --> J : Integrable (fun a => ∑ i ∈ Finset.range 65 ×ˢ Finset.range 65, A i a) (volume.restrict (Ioi 0))
  refine (upper nu ph (ph_cd F) ph_s nu_ae (by simp [nu_int, mul_comm]) (ph_o F) (fun t => (∑ p ∈ Finset.range 65 ×ˢ .range 65, A p t - S t) / 2) ((J.sub I).div_const 2) (fun t h T => ?_) _ H).not_gt (lt_of_le_of_lt ?_ F.f5)
  --> t : ℝ;  h : 0 < t;  T : Finset (Fin 2 → ℤ)
  --> ⊢ ∑ r ∈ T, en t nu (sh nu r) - en t nu nu ≤ rho * π / t ^ 2 + 2 * ((∑ p ∈ Finset.range 65 ×ˢ Finset.range 65, A p t - S t) / 2)
  · have u : S t ≤ en t nu nu := by
      simp only [S]; split_ifs with c; /-> c : t ≤ 2e-3  ⊢ 1 - 2500 * t ^ 2 ≤ en t nu nu -/ · exact self1 _ nu_ae t
      --> c : ¬t ≤ 2e-3  ⊢ B t ≤ en t nu nu
      have := self2 _ nu_ae (not_le.1 c) ((Finset.range M ×ˢ Finset.range M).image fun p : ℕ × ℕ => ((p.1:ℤ) - 700, (p.2:ℤ) - 700))
      --> this : ∑ m ∈ Finset.image (fun p => (↑p.1 - 700, ↑p.2 - 700)) (Finset.range M ×ˢ Finset.range M), th t m.1 * th t m.2 * Complex.normSq (∫ (x : Space), (starRingEnd ℂ) (E2 (↑m.1 * π / 1000) (↑m.2 * π / 1000) x) ∂nu) ≤ en t nu nu + 6e-10 / t ^ 2
      rw [Finset.sum_image fun _ _ _ _ => by simp [Prod.ext_iff]] at this; refine sub_le_iff_le_add.2 (le_of_eq_of_le (Finset.sum_congr rfl fun p _ => ?_) (this.trans_eq (by simp [gh]; /-> this : ∑ x ∈ Finset.range M ×ˢ Finset.range M, th t (↑x.1 - 700, ↑x.2 - 700).1 * th t (↑x.1 - 700, ↑x.2 - 700).2 * Complex.normSq (∫ (x_1 : Space), (starRingEnd ℂ) (E2 (↑(↑x.1 - 700, ↑x.2 - 700).1 * π / 1000) (↑(↑x.1 - 700, ↑x.2 - 700).2 * π / 1000) x_1) ∂nu) ≤ en t nu nu + 6e-10 / t ^ 2  ⊢ 6e-10 / t ^ 2 = 6e-10 / π * (π / t ^ 2) -/ field_simp)))
      --> this : ∑ x ∈ Finset.range M ×ˢ Finset.range M, th t (↑x.1 - 700, ↑x.2 - 700).1 * th t (↑x.1 - 700, ↑x.2 - 700).2 * Complex.normSq (∫ (x_1 : Space), (starRingEnd ℂ) (E2 (↑(↑x.1 - 700, ↑x.2 - 700).1 * π / 1000) (↑(↑x.1 - 700, ↑x.2 - 700).2 * π / 1000) x_1) ∂nu) ≤ en t nu nu + 6e-10 / t ^ 2
      --> p : ℕ × ℕ;  x✝ : p ∈ Finset.range M ×ˢ Finset.range M
      --> ⊢ ft p.1 p.2 / 4000000 * gh (kx p.1 700 1000 ^ 2 + kx p.2 700 1000 ^ 2) t = th t (↑p.1 - 700, ↑p.2 - 700).1 * th t (↑p.1 - 700, ↑p.2 - 700).2 * Complex.normSq (∫ (x : Space), (starRingEnd ℂ) (E2 (↑(↑p.1 - 700, ↑p.2 - 700).1 * π / 1000) (↑(↑p.1 - 700, ↑p.2 - 700).2 * π / 1000) x) ∂nu)
      rw [← ph_ft F, div_mul_comm]; congr 1
      --> ⊢ … / 4000000 = …
      · simp only [th]; rw [mul_mul_mul_comm, ← exp_add, div_mul_div_comm, mul_self_sqrt pi_pos.le]; simp [gh, kx]; /-> ⊢ π / t ^ 2 * rexp (-((((↑p.1 - 700) * π / 1000) ^ 2 + ((↑p.2 - 700) * π / 1000) ^ 2) / 4) / t ^ 2) / 4000000 = π / (2000 * t * (2000 * t)) * rexp (-(((↑p.1 - 700) * π / 1000) ^ 2 / 4) / t ^ 2 + -(((↑p.2 - 700) * π / 1000) ^ 2 / 4) / t ^ 2) -/ ring_nf
      --> ⊢ Complex.normSq (∫ (x : Space), (starRingEnd ℂ) (E2 (kx p.1 700 1000) (kx p.2 700 1000) x) ∂nu) = …
      · simp [kx]
    have v : ∑ p ∈ Finset.range 65 ×ˢ .range 65, (cw p.1 p.2 * gh (kx p.1 32 Lx^2 + kx p.2 32 Ly^2) t - A p t) = rho * π / t^2 := by
      have i := congrArg Complex.im (nu_co F 32 32 (by simp) (by simp)).symm
      --> i : ((starRingEnd ℂ) (rc 32 32) / ↑nrm).im = (∫ (x : Space), E2 (kx 32 32 Lx) (kx 32 32 Ly) x ∂nu).im
      simp [kx, E2, rc, F.f4.ne'] at i
      --> i : ri 32 32 = 0
      rw [Finset.sum_eq_single (32,32) (fun p _ h => by simp only [A]; rw [if_neg (mt Prod.ext_iff.2 h), sub_self]) (by simp)]
      --> ⊢ cw (32, 32).1 (32, 32).2 * gh (kx (32, 32).1 32 Lx ^ 2 + kx (32, 32).2 32 Ly ^ 2) t - A (32, 32) t = rho * π / t ^ 2
      simp [A, cw, kx, gh, i, ← nrm_eq, rho, Lx, Ly]; field_simp [F.f4.ne']; /-> ⊢ 1 + 1 + 1 + 1 = 4 -/ norm_num
    rw [Finset.sum_sub_distrib] at v; have := ph_ee F h T; rw [R65_def] at this; /-> v : ∑ x ∈ Finset.range 65 ×ˢ Finset.range 65, cw x.1 x.2 * gh (kx x.1 32 Lx ^ 2 + kx x.2 32 Ly ^ 2) t - ∑ x ∈ Finset.range 65 ×ˢ Finset.range 65, A x t = rho * π / t ^ 2;  this : ∑ r ∈ T, en t nu (sh nu r) ≤ ∑ p ∈ Finset.range 65 ×ˢ Finset.range 65, cw p.1 p.2 * gh (kx p.1 32 Lx ^ 2 + kx p.2 32 Ly ^ 2) t -/ linarith
  --> ⊢ (∑ k, ∫ (x : Space), pd ph k x ^ 2) / 2 + ∫ (x : Space), moire x ∂nu + 2 / √π * ∫ (t : ℝ) in Ioi 0, (∑ p ∈ Finset.range 65 ×ˢ Finset.range 65, A p t - S t) / 2 ≤ kin + pot + har - (slf + 1993e-6) / √π
  rw [ph_kin F, ph_pot F, integral_div, integral_sub J I, integral_finsetSum _ fun p _ => (a p).1]
  --> ⊢ kin + pot + 2 / √π * (((∑ i ∈ Finset.range 65 ×ˢ Finset.range 65, ∫ (a : ℝ) in Ioi 0, A i a) - ∫ (a : ℝ) in Ioi 0, S a) / 2) ≤ …
  simp only [(a _).2, ← Finset.mul_sum]; simp only [Finset.sum_product]; rw [← Numerics.har]; grw [← s]; apply le_of_eq; field_simp; /-> ⊢ (kin + pot) * √π + (√π * har - (slf + 1993e-6)) = √π * (kin + pot + har) - (slf + 1993e-6) -/ ring
end Sl
end
end

section
open MeasureTheory Real Filter Topology Finset Numerics
noncomputable section
namespace Lo
def P1 (d : ℕ) (f : ℝ → ℝ) : Prop := ∃ p : Polynomial ℝ, p.natDegree ≤ d ∧ ∀ x, f x = p.eval x
section
variable {d e : ℕ} {f g : ℝ → ℝ}
lemma P1.mono (h : P1 d f) (l : d ≤ e) : P1 e f := h.imp fun _ h => ⟨h.1.trans l, h.2⟩
lemma P1.c (c) : P1 0 fun _ => c := ⟨.C c, by simp⟩
lemma P1.id : P1 1 fun x => x := ⟨.X, by simp⟩
lemma P1.add : P1 d f → P1 e g → P1 (max d e) fun x => f x + g x | ⟨p, a, b⟩, ⟨q, c, d⟩ => ⟨p+q, Polynomial.natDegree_add_le_of_le a c, by simp [b, d]⟩
lemma P1.sub : P1 d f → P1 e g → P1 (max d e) fun x => f x - g x | ⟨p, a, b⟩, ⟨q, c, d⟩ => ⟨p-q, Polynomial.natDegree_sub_le_of_le a c, by simp [b, d]⟩
lemma P1.mul : P1 d f → P1 e g → P1 (d + e) fun x => f x * g x | ⟨p, a, b⟩, ⟨q, c, d⟩ => ⟨p*q, Polynomial.natDegree_mul_le_of_le a c, by simp [b, d]⟩
lemma P1.neg : P1 d f → P1 d fun x => -f x | ⟨p, a, b⟩ => ⟨-p, by simp [a, b]⟩
lemma P1.pow (n) : P1 d f → P1 (n*d) fun x => f x ^ n | ⟨p, a, b⟩ => ⟨p^n, Polynomial.natDegree_pow_le_of_le _ a, by simp [b]⟩
lemma P1.comp : P1 d f → P1 e g → P1 (d*e) fun x => f (g x) | ⟨p, a, b⟩, ⟨q, c, d⟩ => ⟨p.comp q, Polynomial.natDegree_comp_le.trans (by gcongr), by simp [b, d]⟩
lemma P1.div (c) (h : P1 d f) : P1 d fun x => f x / c := h.mul (.c _)
lemma P1.ite (c) [Decidable c] (a : P1 d f) (b : P1 e g) : P1 (max d e) fun x => if c then f x else g x := by
  split_ifs; exacts [a.mono (by simp), b.mono (by simp)]
lemma P1.sum {n} {f : ℕ → ℝ → ℝ} (h : ∀ i < n, P1 d fun x => f i x) : P1 d fun x => ∑ i ∈ range n, f i x := by
  induction n with
  | zero => exact (P1.c 0).mono (by simp)
  | succ n i => simpa [sum_range_succ] using (i fun i a => h i (by omega)).add (h n (by simp))
lemma P1.ser {n} (c : ℕ → ℝ) (h : P1 d f) : P1 ((n-1)*d) fun x => ∑ i ∈ range n, c i * f x ^ i :=
  .sum fun i a => ((P1.c _).mul (h.pow i)).mono (by simp; gcongr; /-> ⊢ i ≤ n - 1 -/ omega)
end
def PE (n : ℕ) (c : ℕ → ℕ → ℝ) (s y : ℝ) : ℝ := ∑ j ∈ range n, (∑ i ∈ range n, c i j * s^i) * y^j
lemma PE_T (n c s y) : PE n c s y = PE n (fun i j => c j i) y s := by simp only [PE, sum_mul]; rw [sum_comm]; /-> ⊢ ∑ y_1 ∈ range n, ∑ x ∈ range n, c y_1 x * s ^ y_1 * y ^ x = ∑ x ∈ range n, ∑ i ∈ range n, c x i * y ^ i * s ^ x -/ simp only [mul_right_comm]
lemma PE_congr {n c d} (h : ∀ i < n, ∀ j < n, c i j = d i j) : PE n c = PE n d := by
  ext; unfold PE; congr! 4 with j a i b; /-> x✝¹ x✝ : ℝ;  j : ℕ;  a : j ∈ range n;  i : ℕ;  b : i ∈ range n  ⊢ c i j = d i j -/ exact h _ (mem_range.1 b) _ (mem_range.1 a)
lemma P1.pe2 (n c s) : P1 (n-1) fun x => PE n c s x := (P1.ser _ .id).mono (by simp)
lemma P1.pe1 (n c s) : P1 (n-1) fun x => PE n c x s := by simp only [PE_T n c]; /-> ⊢ P1 (n - 1) fun x => PE n (fun i j => c j i) s x -/ apply P1.pe2
macro "deg1" : tactic => `(tactic| with_reducible repeat (first | exact P1.c _ | exact P1.id | exact P1.pe1 .. | exact P1.pe2 .. | apply P1.add | apply P1.sub | apply P1.mul | apply P1.neg | apply P1.div | apply P1.pow | apply P1.ite | apply P1.ser | (apply P1.sum; intro _ _)))
macro "deg" : tactic => `(tactic| (apply P1.mono; deg1; omega))
lemma sum0 {n} {f : ℕ → ℕ} (h : ∑ i ∈ range n, f i = 0) {i} (a : i < n) : f i = 0 := sum_eq_zero_iff.1 h i (mem_range.2 a)
lemma if0 {p} [Decidable p] (h : (if p then 0 else 1) = 0) : p := by simpa using h
lemma cover (g : ℕ → ℝ) (n) (p : 0 < n) {x} (a : g 0 ≤ x) (b : x ≤ g n) : ∃ i < n, g i ≤ x ∧ x ≤ g (i+1) := by
  induction n, p using Nat.le_induction with
  | base => exact ⟨0, by simp, a, b⟩
  | succ n _ i => obtain h | h := le_total x (g n); exacts [(i h).imp fun _ h => ⟨by omega, h.2⟩, ⟨n, by simp, h, b⟩]
lemma bern (F : FL) {d} (d0 : 0 < d ∧ d < 13) {A B x} (l : A < B) (hx : A ≤ x ∧ x ≤ B) (f) (p : P1 d f)
    (h : ∀ k < d+1, 0 ≤ ∑ i ∈ range (d+1), bt d k i * f (nod A B d i)) : 0 ≤ f x := by
  obtain ⟨d0, d1⟩ := d0
  --> d0 : 0 < d;  d1 : d < 13
  obtain ⟨q, a, b⟩ : P1 d fun u => ∑ k ∈ range (d+1), (∑ i ∈ range (d+1), bt d k i * f (nod A B d i)) * (u^k * (d-u)^(d-k)) - d.factorial * d^d * f (A + (B-A)*u/d) :=
    ((P1.sum (d := d) fun k hk => by apply P1.mono; deg1; simp; omega).sub ((P1.c _).mul (p.comp (e := 1) (by deg)))).mono (by simp)
  have z : q = 0 := Polynomial.eq_zero_of_natDegree_lt_card_of_eval_eq_zero q (f := fun j : Fin (d+1) => (j.val : ℝ)) (fun _ _ => by simp [Fin.ext_iff]) (fun j => by
    --> j : Fin (d + 1)  ⊢ Polynomial.eval (↑↑j) q = 0
    rw [← b]; simp only [sum_mul, mul_right_comm _ (f _)]
    --> ⊢ ∑ x ∈ range (d + 1), ∑ x_1 ∈ range (d + 1), bt d x x_1 * (↑↑j ^ x * (↑d - ↑↑j) ^ (d - x)) * f (nod A B d x_1) - ↑d.factorial * ↑d ^ d * f (A + (B - A) * ↑↑j / ↑d) = 0
    rw [sum_comm, sum_congr rfl fun i hi => by rw [← sum_mul, F.b1 d d1 i (mem_range.1 hi) j j.2]]; simp [nod, j.is_le]) (by simpa)
  have l' := sub_pos.2 l; have x' := sub_nonneg.2 hx.1
  --> l' : 0 < B - A;  x' : 0 ≤ x - A
  have u : 0 ≤ d - d * ((x-A)/(B-A)) := by grw [hx.2]; /-> ⊢ 0 ≤ ↑d - ↑d * ((B - A) / (B - A)) -/ simp [l'.ne']
  have := b (d*((x-A)/(B-A)))
  --> this : (fun u => ∑ k ∈ range (d + 1), (∑ i ∈ range (d + 1), bt d k i * f (nod A B d i)) * (u ^ k * (↑d - u) ^ (d - k)) - ↑d.factorial * ↑d ^ d * f (A + (B - A) * u / ↑d)) (↑d * ((x - A) / (B - A))) = Polynomial.eval (↑d * ((x - A) / (B - A))) q
  rw [z, Polynomial.eval_zero, sub_eq_zero, show A + (B-A)*(d*((x-A)/(B-A)))/d = x by field_simp; ring] at this
  --> this : ∑ k ∈ range (d + 1), … * ((↑d * ((x - A) / (B - A))) ^ k * (↑d - ↑d * ((x - A) / (B - A))) ^ (d - k)) = ↑d.factorial * ↑d ^ d * f x
  exact nonneg_of_mul_nonneg_right (this ▸ sum_nonneg fun k hk => mul_nonneg (h k (mem_range.1 hk)) (by positivity)) (by positivity)
lemma bern2 (F : FL) {d} (d0 : 0 < d ∧ d < 13) {A B x C D y} (l : A < B) (hx : A ≤ x ∧ x ≤ B) (l' : C < D) (hy : C ≤ y ∧ y ≤ D) (f : ℝ → ℝ → ℝ) (p : ∀ y, P1 d (f · y)) (q : ∀ x, P1 d (f x ·))
    (h : ∀ a < d+1, ∀ b < d+1, 0 ≤ ∑ j ∈ range (d+1), bt d b j * ∑ i ∈ range (d+1), bt d a i * f (nod A B d i) (nod C D d j)) : 0 ≤ f x y :=
  bern F d0 l hx _ (p y) fun a ha => bern F d0 l' hy (fun y => ∑ i ∈ range (d+1), bt d a i * f (nod A B d i) y) (.sum fun _ _ => ((P1.c _).mul (q _)).mono (by simp)) (h a ha)
def B4 (d : ℕ) (f : ℕ → ℕ → ℕ → ℕ → ℝ) : ℕ := ∑ a ∈ range (d+1), ∑ b ∈ range (d+1), ∑ c ∈ range (d+1), ∑ e ∈ range (d+1),
  if 0 ≤ ∑ q ∈ range (d+1), bt d e q * ∑ p ∈ range (d+1), bt d c p * ∑ j ∈ range (d+1), bt d b j * ∑ i ∈ range (d+1), bt d a i * f i j p q then 0 else 1
lemma bern4 (F : FL) (d) (d0 : 0 < d ∧ d < 13) {A B x : ℕ → ℝ} (l : ∀ i < 4, A i < B i) (hx : ∀ i < 4, A i ≤ x i ∧ x i ≤ B i) (f : ℝ → ℝ → ℝ → ℝ → ℝ)
    (p : ∀ a b c, P1 d (f · a b c) ∧ P1 d (f a · b c) ∧ P1 d (f a b · c) ∧ P1 d (f a b c ·))
    (h : B4 d (fun i j p q => f (nod (A 0) (B 0) d i) (nod (A 1) (B 1) d j) (nod (A 2) (B 2) d p) (nod (A 3) (B 3) d q)) = 0) : 0 ≤ f (x 0) (x 1) (x 2) (x 3) := by
  have s {a} {f : ℕ → ℝ → ℝ} (h : ∀ i, P1 d (f i)) : P1 d fun x => ∑ i ∈ range (d+1), bt d a i * f i x := .sum fun _ _ => ((P1.c _).mul (h _)).mono (by simp)
  refine bern2 F d0 (l 0 (by simp)) (hx 0 (by simp)) (l 1 (by simp)) (hx 1 (by simp)) (f · · (x 2) (x 3)) (fun _ => (p ..).1) (fun _ => (p ..).2.1) fun a ha b hb => ?_
  --> a : ℕ;  ha : a < d + 1;  b : ℕ;  hb : b < d + 1
  --> ⊢ 0 ≤ ∑ j ∈ range (d + 1), bt d b j * ∑ i ∈ range (d + 1), bt d a i * f (nod (A 0) (B 0) d i) (nod (A 1) (B 1) d j) (x 2) (x 3)
  exact bern2 F d0 (l 2 (by simp)) (hx 2 (by simp)) (l 3 (by simp)) (hx 3 (by simp)) (fun u v => ∑ j ∈ range (d+1), bt d b j * ∑ i ∈ range (d+1), bt d a i * f (nod (A 0) (B 0) d i) (nod (A 1) (B 1) d j) u v)
    (fun _ => s fun _ => s fun _ => (p ..).2.2.1) (fun _ => s fun _ => s fun _ => (p ..).2.2.2) fun c hc e he => if0 (sum0 (sum0 (sum0 (sum0 h ha) hb) hc) he)
def BF (n : ℕ) (M : ℕ → ℕ → ℝ) (u v : ℕ → ℝ) : ℝ := ∑ a ∈ range n, ∑ b ∈ range n, u a * M a b * v b
def Sc (n : ℕ) (M : ℕ → ℕ → ℝ) (x z : ℕ) := M x z - (M x n + M n x) * (M z n + M n z) / (4 * M n n)
lemma schur {n M u} (p : 0 < M n n) (h : 0 ≤ BF n (Sc n M) u u) : 0 ≤ BF (n+1) M u u := by
  have a : BF n (Sc n M) u u = BF n M u u - (∑ a ∈ range n, u a * (M a n + M n a))^2 / (4 * M n n) := by
    simp only [BF, sq, sum_mul_sum, sum_div, ← sum_sub_distrib, Sc]; congr! 2; /-> a✝¹ : x✝¹ ∈ range n;  a✝ : x✝ ∈ range n  ⊢ u x✝¹ * (M x✝¹ x✝ - (M x✝¹ n + M n x✝¹) * (M x✝ n + M n x✝) / (4 * M n n)) * u x✝ = u x✝¹ * M x✝¹ x✝ * u x✝ - u x✝¹ * (M x✝¹ n + M n x✝¹) * (u x✝ * (M x✝ n + M n x✝)) / (4 * M n n) -/ ring
  have b : BF (n+1) M u u = BF n M u u + (∑ a ∈ range n, u a * (M a n + M n a)) * u n + u n * M n n * u n := by
    simp only [BF, sum_range_succ]; simp only [← add_assoc, sum_mul, ← sum_add_distrib]; congr! 2; /-> a✝ : x✝ ∈ range n  ⊢ ∑ b ∈ range n, u x✝ * M x✝ b * u b + u x✝ * M x✝ n * u n + u n * M n x✝ * u x✝ = ∑ b ∈ range n, u x✝ * M x✝ b * u b + u x✝ * (M x✝ n + M n x✝) * u n -/ ring
  generalize ∑ a ∈ range n, u a * (M a n + M n a) = s at *
  --> s : ℝ;  a : BF n (Sc n M) u u = BF n M u u - s ^ 2 / (4 * M n n)
  --> b : BF (n + 1) M u u = BF n M u u + s * u n + u n * M n n * u n
  refine (add_nonneg h (show 0 ≤ (s + 2 * M n n * u n)^2 / (4 * M n n) by positivity)).trans_eq ?_
  --> ⊢ BF n (Sc n M) u u + (s + 2 * M n n * u n) ^ 2 / (4 * M n n) = BF (n + 1) M u u
  rw [a, b]; field_simp; /-> ⊢ BF n M u u * 4 * M n n - s ^ 2 + (s + M n n * 2 * u n) ^ 2 = 4 * M n n * (BF n M u u + s * u n + M n n * u n ^ 2) -/ ring
lemma dcos (N : ℕ) (d : ℤ) (h : |d| < N) (g) : ∑ k ∈ range N, cos (2*π*k*d/N + g) = if d = 0 then N * cos g else 0 := by
  split_ifs with e; /-> e : d = 0  ⊢ ∑ k ∈ range N, cos (2 * π * ↑k * ↑d / ↑N + g) = ↑N * cos g -/ · simp [e]
  --> e : ¬d = 0  ⊢ ∑ k ∈ range N, cos (2 * π * ↑k * ↑d / ↑N + g) = 0
  have N0 : N ≠ 0 := by have := abs_nonneg d; /-> this : 0 ≤ |d| -/ omega
  have p := Complex.isPrimitiveRoot_exp N N0
  --> p : IsPrimitiveRoot (Complex.exp (2 * ↑π * Complex.I / ↑N)) N
  have := geom_sum_eq (mt (p.zpow_eq_one_iff_dvd d).1 fun a => e (Int.eq_zero_of_abs_lt_dvd a h)) N
  --> this : ∑ i ∈ range N, (Complex.exp (2 * ↑π * Complex.I / ↑N) ^ d) ^ i = ((Complex.exp (2 * ↑π * Complex.I / ↑N) ^ d) ^ N - 1) / (Complex.exp (2 * ↑π * Complex.I / ↑N) ^ d - 1)
  rw [← zpow_natCast _ N, zpow_comm, p.zpow_eq_one, one_zpow, sub_self, zero_div] at this
  --> this : ∑ i ∈ range N, (Complex.exp (2 * ↑π * Complex.I / ↑N) ^ d) ^ i = 0
  refine Eq.trans ?_ ((congrArg (fun z => (z * Complex.exp (g * Complex.I)).re) this).trans (by simp))
  --> ⊢ … = ((∑ i ∈ range N, (Complex.exp (2 * ↑π * Complex.I / ↑N) ^ d) ^ i) * Complex.exp (↑g * Complex.I)).re
  simp only [sum_mul, Complex.re_sum, ← Complex.exp_int_mul, ← Complex.exp_nat_mul, ← Complex.exp_add, ← Complex.exp_ofReal_mul_I_re]
  --> ⊢ ∑ x ∈ range N, (Complex.exp (↑(2 * π * ↑x * ↑d / ↑N + g) * Complex.I)).re = ∑ i ∈ range N, (Complex.exp (↑i * (↑d * (2 * ↑π * Complex.I / ↑N)) + ↑g * Complex.I)).re
  congr! 3; push_cast; /-> a✝ : x✝ ∈ range N  ⊢ (2 * ↑π * ↑x✝ * ↑d / ↑N + ↑g) * Complex.I = ↑x✝ * (↑d * (2 * ↑π * Complex.I / ↑N)) + ↑g * Complex.I -/ ring
def ee (x : ℝ) : ℂ := Complex.exp (x * .I)
lemma ee_pow (x) (n : ℕ) : ee x ^ n = ee (n * x) := by simp [ee, ← Complex.exp_nat_mul, mul_assoc]
@[simp] lemma ee_norm (x) : ‖ee x‖ = 1 := by simp [ee]
lemma pars (N n : ℕ) (h : n ≤ N) (c : ℕ → ℂ) : ∑ k ∈ range N, ‖∑ i ∈ range n, c i * ee (2*π*k/N)^i‖^2 = N * ∑ i ∈ range n, ‖c i‖^2 := by
  have s (z : ℂ) : ‖z‖^2 = (z * starRingEnd _ z).re := by rw [Complex.mul_conj']; /-> ⊢ ‖z‖ ^ 2 = (↑‖z‖ ^ 2).re -/ norm_cast
  --> s : ∀ (z : ℂ), ‖z‖ ^ 2 = (z * (starRingEnd ℂ) z).re
  have a (i j k : ℕ) : (c i * ee (2*π*k/N)^i * starRingEnd _ (c j * ee (2*π*k/N)^j)).re = ‖c i‖ * ‖c j‖ * cos (2*π*k*(i-j:ℤ)/N + ((c i).arg - (c j).arg)) := by
    rw [show 2*π*k*(i-j:ℤ)/N = i*(2*π*k/N) - j*(2*π*k/N) by push_cast; ring, ee_pow, ee_pow]
    --> ⊢ (c i * ee (↑i * (2 * π * ↑k / ↑N)) * (starRingEnd ℂ) (c j * ee (↑j * (2 * π * ↑k / ↑N)))).re = ‖c i‖ * ‖c j‖ * cos (↑i * (2 * π * ↑k / ↑N) - ↑j * (2 * π * ↑k / ↑N) + ((c i).arg - (c j).arg))
    simp only [Complex.mul_re, Complex.mul_im, Complex.conj_re, Complex.conj_im, ee, Complex.exp_ofReal_mul_I_re, Complex.exp_ofReal_mul_I_im, ← Complex.norm_mul_cos_arg (c _), ← Complex.norm_mul_sin_arg (c _), cos_add, cos_sub, sin_sub]; ring
  --> a : ∀ (i j k : ℕ), (c i * ee (2 * π * ↑k / ↑N) ^ i * (starRingEnd ℂ) (c j * ee (2 * π * ↑k / ↑N) ^ j)).re = ‖c i‖ * ‖c j‖ * cos (2 * π * ↑k * ↑(↑i - ↑j) / ↑N + ((c i).arg - (c j).arg))
  conv_lhs => simp only [s, map_sum, sum_mul_sum, Complex.re_sum, a]
  --> ⊢ ∑ x ∈ range N, ∑ x_1 ∈ range n, ∑ x_2 ∈ range n, ‖c x_1‖ * ‖c x_2‖ * cos (2 * π * ↑x * ↑(↑x_1 - ↑x_2) / ↑N + ((c x_1).arg - (c x_2).arg)) = ↑N * ∑ i ∈ range n, ‖c i‖ ^ 2
  rw [sum_comm, mul_sum]; congr! 1 with i hi
  --> i : ℕ;  hi : i ∈ range n
  --> ⊢ ∑ x ∈ range N, ∑ x_1 ∈ range n, ‖c i‖ * ‖c x_1‖ * cos (2 * π * ↑x * ↑(↑i - ↑x_1) / ↑N + ((c i).arg - (c x_1).arg)) = ↑N * ‖c i‖ ^ 2
  rw [sum_comm, sum_congr rfl fun j hj => by rw [← mul_sum, dcos _ _ (by simp at hi hj; rw [abs_lt]; /-> j : ℕ;  hi : i < n;  hj : j < n  ⊢ -↑N < ↑i - ↑j ∧ ↑i - ↑j < ↑N -/ omega)]]
  --> ⊢ (∑ j ∈ range n, ‖c i‖ * ‖c j‖ * if ↑i - ↑j = 0 then ↑N * cos ((c i).arg - (c j).arg) else 0) = ↑N * ‖c i‖ ^ 2
  simp [sub_eq_zero, mem_range.1 hi]; /-> ⊢ ‖c i‖ * ‖c i‖ * ↑N = ↑N * ‖c i‖ ^ 2 -/ ring
lemma circ (P : Polynomial ℂ) (d : P.natDegree ≤ 60) (m) (h : ∀ k : ℕ, k < 120 → ‖P.eval (ee (2*π*k/(120:ℕ)))‖^2 ≤ m) (x) : ‖P.eval (ee x)‖^2 ≤ 2*m := by
  obtain ⟨Q, a, b⟩ : ∃ Q : Polynomial ℂ, Q.natDegree < 120 ∧ ∀ z, Q.eval z = P.eval z * ∑ i ∈ range 60, (ee x)⁻¹^i * z^i := by
    refine ⟨P * ∑ i ∈ range 60, Polynomial.monomial i ((ee x)⁻¹^i), Nat.lt_succ_of_le ?_, by simp [Polynomial.eval_finsetSum]⟩
    --> ⊢ (P * ∑ i ∈ range 60, (Polynomial.monomial i) ((ee x)⁻¹ ^ i)).natDegree ≤ 119
    apply Polynomial.natDegree_mul_le_of_le (n := 59) d
    --> ⊢ (∑ i ∈ range 60, (Polynomial.monomial i) ((ee x)⁻¹ ^ i)).natDegree ≤ 59
    apply Polynomial.natDegree_sum_le_of_forall_le
    --> ⊢ ∀ i ∈ range 60, ((Polynomial.monomial i) ((ee x)⁻¹ ^ i)).natDegree ≤ 59
    intro i hi; /-> i : ℕ;  hi : i ∈ range 60 -/ exact (Polynomial.natDegree_monomial_le _).trans (Nat.le_of_lt_succ (mem_range.1 hi))
  have e := pars 120 120 le_rfl Q.coeff
  --> e : ∑ k ∈ range 120, ‖∑ i ∈ range 120, Q.coeff i * ee (2 * π * ↑k / ↑120) ^ i‖ ^ 2 = ↑120 * ∑ i ∈ range 120, ‖Q.coeff i‖ ^ 2
  simp only [← Polynomial.eval_eq_sum_range' a, b, norm_mul, mul_pow] at e
  --> e : ∑ x_1 ∈ range 120, ‖Polynomial.eval (ee (2 * π * ↑x_1 / ↑120)) P‖ ^ 2 * ‖∑ i ∈ range 60, (ee x)⁻¹ ^ i * ee (2 * π * ↑x_1 / ↑120) ^ i‖ ^ 2 = …
  have f := e.ge.trans (sum_le_sum fun k hk => mul_le_mul_of_nonneg_right (h k (mem_range.1 hk)) (sq_nonneg _))
  --> f : ↑120 * ∑ i ∈ range 120, ‖Q.coeff i‖ ^ 2 ≤ ∑ i ∈ range 120, m * ‖∑ i_1 ∈ range 60, (ee x)⁻¹ ^ i_1 * ee (2 * π * ↑i / ↑120) ^ i_1‖ ^ 2
  rw [← mul_sum, pars 120 60 (by norm_num) fun i => (ee x)⁻¹^i] at f
  --> f : ↑120 * ∑ i ∈ range 120, ‖Q.coeff i‖ ^ 2 ≤ m * (↑120 * ∑ i ∈ range 60, ‖(ee x)⁻¹ ^ i‖ ^ 2)
  have g : ‖Q.eval (ee x)‖^2 ≤ 120 * ∑ i ∈ range 120, ‖Q.coeff i‖^2 := by
    rw [Polynomial.eval_eq_sum_range' a]; refine (pow_le_pow_left₀ (norm_nonneg _) (norm_sum_le _ _) 2).trans (sq_sum_le_card_mul_sum_sq.trans ?_); /-> ⊢ ↑(#(range 120)) * ∑ i ∈ range 120, ‖Q.coeff i * ee x ^ i‖ ^ 2 ≤ 120 * ∑ i ∈ range 120, ‖Q.coeff i‖ ^ 2 -/ simp
  have z : ee x ≠ 0 := Complex.exp_ne_zero _
  simp [b, z] at g f; /-> g : (‖Polynomial.eval (ee x) P‖ * 60) ^ 2 ≤ 120 * ∑ i ∈ range 120, ‖Q.coeff i‖ ^ 2;  f : 120 * ∑ i ∈ range 120, ‖Q.coeff i‖ ^ 2 ≤ m * (120 * 60) -/ linarith
lemma node {f} (p : P1 30 f) (m) (h : ∀ k < 61, f (cn k)^2 ≤ m) {x} (hx : 0 ≤ x ∧ x ≤ 1) : f x ^ 2 ≤ 2*m := by
  obtain ⟨p, a, b⟩ := p
  --> p : Polynomial ℝ;  a : p.natDegree ≤ 30;  b : ∀ (x : ℝ), f x = Polynomial.eval x p
  obtain ⟨P, d, e⟩ : ∃ P : Polynomial ℂ, P.natDegree ≤ 60 ∧ ∀ x, P.eval (ee x) = ee x ^ 30 * f ((1 + cos x)/2) := by
    refine ⟨∑ i ∈ range 31, .C (p.coeff i / 4^i : ℂ) * (.X^(30-i) * (.X+1)^(2*i)), Polynomial.natDegree_sum_le_of_forall_le _ _ fun i h => by simp at h; compute_degree; omega, fun x => ?_⟩
    --> hx : 0 ≤ x✝ ∧ x✝ ≤ 1
    --> ⊢ Polynomial.eval (ee x) (∑ i ∈ range 31, Polynomial.C (↑(p.coeff i) / 4 ^ i) * (Polynomial.X ^ (30 - i) * (Polynomial.X + 1) ^ (2 * i))) = ee x ^ 30 * ↑(f ((1 + cos x) / 2))
    have : (ee x + 1)^2 = 4 * ee x * ((1 + cos x)/2 : ℝ) := by simp [ee, Complex.cos, Complex.exp_neg]; field_simp; /-> ⊢ (Complex.exp (↑x * Complex.I) + 1) ^ 2 * 2 ^ 2 = 4 * (Complex.exp (↑x * Complex.I) * 2 + (Complex.exp (↑x * Complex.I) ^ 2 + 1)) -/ ring
    generalize (1 + cos x)/2 = y at *
    --> y : ℝ;  this : (ee x + 1) ^ 2 = 4 * ee x * ↑y  ⊢ … = ee x ^ 30 * ↑(f y)
    rw [b, Polynomial.eval_eq_sum_range' (Nat.lt_succ_of_le a), Polynomial.eval_finsetSum, Complex.ofReal_sum, mul_sum]
    --> ⊢ ∑ i ∈ range 31, Polynomial.eval (ee x) (Polynomial.C (↑(p.coeff i) / 4 ^ i) * …) = ∑ i ∈ range (Nat.succ 30), ee x ^ 30 * ↑(p.coeff i * y ^ i)
    refine sum_congr rfl fun i h => ?_
    --> i : ℕ;  h : i ∈ range (Nat.succ 30)  ⊢ … = ee x ^ 30 * ↑(p.coeff i * y ^ i)
    rw [← pow_sub_mul_pow (ee x) (Nat.le_of_lt_succ (mem_range.1 h))]; simp [pow_mul, this, mul_pow]; /-> ⊢ ↑(p.coeff i) / 4 ^ i * (ee x ^ (30 - i) * (4 ^ i * ee x ^ i * ↑y ^ i)) = ee x ^ (30 - i) * ee x ^ i * (↑(p.coeff i) * ↑y ^ i) -/ field_simp
  have := circ P d m (fun k hk => by
    --> k : ℕ;  hk : k < 120  ⊢ ‖Polynomial.eval (ee (2 * π * ↑k / ↑120)) P‖ ^ 2 ≤ m
    by_cases c : k < 61
    --> c : k < 61
    · refine le_of_eq_of_le ?_ (h k c); simp [e, cn]; /-> ⊢ f ((1 + cos (2 * π * ↑k / 120)) / 2) ^ 2 = f ((1 + cos (π * ↑k / 60)) / 2) ^ 2 -/ ring_nf
    --> c : ¬k < 61
    · refine le_of_eq_of_le ?_ (h (120-k) (by omega)); rw [cn, ← cos_two_pi_sub]; simp [e, hk.le, -cos_two_pi_sub]; ring_nf) (arccos (2*x-1))
  --> this : ‖Polynomial.eval (ee (arccos (2 * x - 1))) P‖ ^ 2 ≤ 2 * m
  rw [e, cos_arccos (by linarith) (by linarith)] at this; /-> this : ‖ee (arccos (2 * x - 1)) ^ 30 * ↑(f ((1 + (2 * x - 1)) / 2))‖ ^ 2 ≤ 2 * m -/ simpa using this
lemma node2 (f : ℝ → ℝ → ℝ) (p : ∀ y, P1 30 (f · y) ∧ P1 30 (f y ·)) (m) (h : ∀ i < 61, ∀ j < 61, |f (cn i) (cn j)| ≤ m) {x y} (hx : 0 ≤ x ∧ x ≤ 1) (hy : 0 ≤ y ∧ y ≤ 1) : -(2*m) ≤ f x y := by
  have := node (p y).1 _ (fun i hi => node (p _).2 (m^2) (fun j hj => by grw [← sq_abs, h i hi j hj]) hy) hx
  --> this : f x y ^ 2 ≤ 2 * (2 * m ^ 2)
  exact (abs_le_of_sq_le_sq' (by linarith) (by linarith [(abs_nonneg _).trans (h 0 (by simp) 0 (by simp))])).1
end Lo
end
end

section
open MeasureTheory Real Filter Topology Finset Numerics
noncomputable section
namespace Lo
abbrev C2 := ℤ × ℤ
def off (r : ℕ) : C2 := ((r/17 : ℕ) - 8, (r%17 : ℕ) - 8)
def inr (d : C2) : Prop := -8 ≤ d.1 ∧ d.1 ≤ 8 ∧ -8 ≤ d.2 ∧ d.2 ≤ 8
instance (d) : Decidable (inr d) := by unfold inr; /-> ⊢ Decidable (-8 ≤ d.1 ∧ d.1 ≤ 8 ∧ -8 ≤ d.2 ∧ d.2 ≤ 8) -/ infer_instance
def ro (d : C2) : ℕ := ((d.1+8)*17 + (d.2+8)).toNat
lemma off_iff {r d} : r < 289 ∧ d = off r ↔ inr d ∧ ro d = r := by simp only [off, inr, ro, Prod.ext_iff]; /-> ⊢ r < 289 ∧ d.1 = ↑(r / 17) - 8 ∧ d.2 = ↑(r % 17) - 8 ↔ (-8 ≤ d.1 ∧ d.1 ≤ 8 ∧ -8 ≤ d.2 ∧ d.2 ≤ 8) ∧ ((d.1 + 8) * 17 + (d.2 + 8)).toNat = r -/ omega
lemma off_neg {r} (h : r < 289) : off (288 - r) = -off r := by simp only [off, Prod.ext_iff, Prod.neg_mk]; /-> ⊢ ↑((288 - r) / 17) - 8 = -(↑(r / 17) - 8) ∧ ↑((288 - r) % 17) - 8 = -(↑(r % 17) - 8) -/ omega
@[simp] lemma off0 : off 144 = 0 := rfl
def ex (d : C2) (f : ℕ → ℝ) : ℝ := if inr d then f (ro d) else 0
lemma ex_off {r} (h : r < 289) (f) : ex (off r) f = f r := by simp [ex, off_iff.1 ⟨h, rfl⟩]
lemma ex_sum (d f) : ex d f = ∑ r ∈ range 289, if d = off r then f r else 0 := by
  rw [← sum_filter, show filter _ _ = if inr d then {ro d} else ∅ by ext; simp only [mem_filter, mem_range, off_iff]; split_ifs <;> simp [*, eq_comm], ex]; /-> ⊢ (if inr d then f (ro d) else 0) = ∑ a ∈ if inr d then {ro d} else ∅, f a -/ split_ifs <;> simp
lemma off_cases (d) : (∃ r < 289, d = off r) ∨ (∀ f, ex d f = 0) ∧ ∀ f, ex (-d) f = 0 := by
  by_cases h : inr d; /-> h : inr d -/ · exact .inl ⟨_, off_iff.2 ⟨h, rfl⟩⟩
  --> h : ¬inr d
  simp [ex, h, show ¬inr (-d) by simp only [inr, Prod.fst_neg, Prod.snd_neg] at *; /-> h : ¬(-8 ≤ d.1 ∧ d.1 ≤ 8 ∧ -8 ≤ d.2 ∧ d.2 ≤ 8)  ⊢ ¬(-8 ≤ -d.1 ∧ -d.1 ≤ 8 ∧ -8 ≤ -d.2 ∧ -d.2 ≤ 8) -/ omega]
lemma ex_neg (d f) : ex (-d) f = ex d fun r => f (288 - r) := by
  obtain ⟨r, h, rfl⟩ | h := off_cases d
  --> r : ℕ;  h : r < 289  ⊢ ex (-off r) f = ex (off r) fun r => f (288 - r)
  exacts [by rw [← off_neg h, ex_off h, ex_off (by omega)], by simp [h]]
lemma sum_rm (m n) (f : ℕ → ℝ) : ∑ r ∈ range (m*n), f r = ∑ i ∈ range m, ∑ j ∈ range n, f (i*n+j) := by
  induction m with
  | zero => simp
  | succ m i => rw [Nat.succ_mul, sum_range_add, i, sum_range_succ]
def uw (z : ℤ) := win (z+8).toNat
lemma uw_ne {z} (h : uw z ≠ 0) : 0 ≤ z ∧ z + 8 < nB := by have := (ite_ne_right_iff.1 h).1; /-> this : 8 ≤ (z + 8).toNat ∧ (z + 8).toNat < nB -/ omega
variable (F : FL)
include F
lemma frame (S : Finset ℤ) (c d : ℤ) (h : Ioc (c - nB) c ⊆ S) (i) (hi : i < 17) (g) :
    ∑ p ∈ S ×ˢ range nB, uw (c - p.1) * uw (d - p.1) / WW i * cos (2*π*p.2*(c-d+(i-8) : ℤ)/nB + g) = (if d - c = i - 8 then nB else 0) * cos g := by
  trans ∑ z ∈ S, uw (c - z) * uw (d - z) / WW i * if c-d+(i-8) = 0 then nB * cos g else 0
  --> ⊢ … = ∑ z ∈ S, uw (c - z) * uw (d - z) / WW i * if c - d + (↑i - 8) = 0 then ↑nB * cos g else 0
  · rw [sum_product]; congr! 1 with z; simp only [← mul_sum]
    --> z : ℤ;  a✝ : z ∈ S
    --> ⊢ uw (c - z) * uw (d - z) / WW i * ∑ i_1 ∈ range nB, cos (2 * π * ↑i_1 * ↑(c - d + (↑i - 8)) / ↑nB + g) = …
    by_cases a : uw (c-z) = 0; /-> a : uw (c - z) = 0 -/ · simp [a]
    --> a : ¬uw (c - z) = 0
    by_cases b : uw (d-z) = 0; /-> b : uw (d - z) = 0 -/ · simp [b]
    --> b : ¬uw (d - z) = 0
    rw [dcos]; have := uw_ne a; have := uw_ne b; rw [abs_lt]; /-> this✝ : 0 ≤ c - z ∧ c - z + 8 < ↑nB;  this : 0 ≤ d - z ∧ d - z + 8 < ↑nB  ⊢ -↑nB < c - d + (↑i - 8) ∧ c - d + (↑i - 8) < ↑nB -/ omega
  --> ⊢ (∑ z ∈ S, uw (c - z) * uw (d - z) / WW i * if c - d + (↑i - 8) = 0 then ↑nB * cos g else 0) = …
  split_ifs with a b b; any_goals omega
  swap; /-> a : ¬c - d + (↑i - 8) = 0;  b : ¬d - c = ↑i - 8  ⊢ ∑ x ∈ S, uw (c - x) * uw (d - x) / WW i * 0 = ↑0 * cos g -/ · simp
  --> a : c - d + (↑i - 8) = 0;  b : d - c = ↑i - 8
  --> ⊢ ∑ x ∈ S, uw (c - x) * uw (d - x) / WW i * (↑nB * cos g) = ↑nB * cos g
  rw [← sum_mul, ← sum_div, show Finset.sum _ _ = WW i from ?_, div_self (F.g1.2 i hi).ne', one_mul]
  --> ⊢ ∑ i ∈ S, uw (c - i) * uw (d - i) = WW i
  symm; refine sum_of_injOn (fun z : ℕ => c - z) (fun _ _ _ _ => by simp) (fun z a => h (by simp at a ⊢; omega)) (fun z _ e => by_contra fun f => e ?_) fun z _ => ?_
  --> z : ℤ;  x✝ : z ∈ S;  e : z ∉ (fun z => c - ↑z) '' ↑(range nB);  f : ¬uw (c - z) * uw (d - z) = 0
  --> ⊢ z ∈ (fun z => c - ↑z) '' ↑(range nB)
  · have := uw_ne (left_ne_zero_of_mul f); /-> this : 0 ≤ c - z ∧ c - z + 8 < ↑nB -/ exact ⟨(c-z).toNat, mem_range.2 (by omega), by dsimp only; /-> ⊢ c - ↑(c - z).toNat = z -/ omega⟩
  --> z : ℕ;  x✝ : z ∈ range nB  ⊢ win (z + 8) * win (z + i) = uw (c - (c - ↑z)) * uw (d - (c - ↑z))
  · unfold uw; /-> ⊢ win (z + 8) * win (z + i) = win (c - (c - ↑z) + 8).toNat * win (d - (c - ↑z) + 8).toNat -/ congr 2 <;> omega
lemma frame2 (S : Finset ℤ) (c d : C2) (h : Ioc (c.1 - nB) c.1 ⊆ S ∧ Ioc (c.2 - nB) c.2 ⊆ S) (a b) :
    nB * nB * ex (d - c) (Gd · a b) = ∑ p ∈ (S ×ˢ range nB) ×ˢ S ×ˢ range nB, ∑ x ∈ range 2, ∑ z ∈ range 2,
      (uw (c.1-p.1.1) * uw (c.2-p.2.1) * cos (2*π*(p.1.2*c.1+p.2.2*c.2)/nB - x*(π/2))) * HH p.1.2 p.2.2 a b x z * (uw (d.1-p.1.1) * uw (d.2-p.2.1) * cos (2*π*(p.1.2*d.1+p.2.2*d.2)/nB - z*(π/2))) := by
  trans ∑ r ∈ range 17 ×ˢ range 17, Gd (r.1*17+r.2) a b * ∑ p ∈ S ×ˢ range nB, uw (c.1-p.1) * uw (d.1-p.1) / WW r.1 * ∑ q ∈ S ×ˢ range nB, uw (c.2-q.1) * uw (d.2-q.1) / WW r.2 * cos (2*π*q.2*(c.2-d.2+(r.2-8):ℤ)/nB + (2*π*p.2*(c.1-d.1+(r.1-8):ℤ)/nB + 0))
  --> ⊢ … = ∑ r ∈ range 17 ×ˢ range 17, Gd (r.1 * 17 + r.2) a b * ∑ p ∈ S ×ˢ range nB, uw (c.1 - p.1) * uw (d.1 - p.1) / WW r.1 * ∑ q ∈ S ×ˢ range nB, uw (c.2 - q.1) * uw (d.2 - q.1) / WW r.2 * cos (2 * π * ↑q.2 * ↑(c.2 - d.2 + (↑r.2 - 8)) / ↑nB + (2 * π * ↑p.2 * ↑(c.1 - d.1 + (↑r.1 - 8)) / ↑nB + 0))
  · rw [ex_sum, sum_rm 17 17, ← sum_product', mul_sum]; refine sum_congr rfl fun r hr => ?_
    --> r : ℕ × ℕ;  hr : r ∈ range 17 ×ˢ range 17
    --> ⊢ (↑nB * ↑nB * if d - c = off (r.1 * 17 + r.2) then Gd (r.1 * 17 + r.2) a b else 0) = …
    simp only [mem_product, mem_range] at hr
    --> hr : r.1 < 17 ∧ r.2 < 17
    simp only [frame F S _ _ h.2 _ hr.2, mul_left_comm (_ / WW _), ← mul_sum, frame F S _ _ h.1 _ hr.1]
    --> ⊢ … = Gd (r.1 * 17 + r.2) a b * (↑(if d.2 - c.2 = ↑r.2 - 8 then nB else 0) * (↑(if d.1 - c.1 = ↑r.1 - 8 then nB else 0) * cos 0))
    have : d - c = off (r.1*17+r.2) ↔ d.1-c.1 = r.1-8 ∧ d.2-c.2 = r.2-8 := by simp only [off, Prod.ext_iff, Prod.fst_sub, Prod.snd_sub]; /-> ⊢ d.1 - c.1 = ↑((r.1 * 17 + r.2) / 17) - 8 ∧ d.2 - c.2 = ↑((r.1 * 17 + r.2) % 17) - 8 ↔ … -/ omega
    simp only [this, ite_and]; /-> ⊢ (↑nB * ↑nB * if d.1 - c.1 = ↑r.1 - 8 then if d.2 - c.2 = ↑r.2 - 8 then Gd (r.1 * 17 + r.2) a b else 0 else 0) = … -/ split_ifs <;> simp [mul_comm]
  --> ⊢ ∑ r ∈ range 17 ×ˢ range 17, Gd (r.1 * 17 + r.2) a b * ∑ p ∈ S ×ˢ range nB, uw (c.1 - p.1) * uw (d.1 - p.1) / WW r.1 * ∑ q ∈ S ×ˢ range nB, uw (c.2 - q.1) * uw (d.2 - q.1) / WW r.2 * cos (2 * π * ↑q.2 * ↑(c.2 - d.2 + (↑r.2 - 8)) / ↑nB + (2 * π * ↑p.2 * ↑(c.1 - d.1 + (↑r.1 - 8)) / ↑nB + 0)) = …
  have e (k l x z) : HH k l a b x z = ∑ r ∈ range 17 ×ˢ range 17, Gd (r.1*17+r.2) a b * (tc k r.1 0 0 * tc l r.2 x z - ts k r.1 0 0 * ts l r.2 x z) := by
    rw [sum_product_right]; /-> ⊢ HH k l a b x z = ∑ y ∈ range 17, ∑ x_1 ∈ range 17, Gd ((x_1, y).1 * 17 + (x_1, y).2) a b * (tc k (x_1, y).1 0 0 * tc l (x_1, y).2 x z - ts k (x_1, y).1 0 0 * ts l (x_1, y).2 x z) -/ simp only [HH, Hc, Hs, sum_mul, mul_sub, sum_sub_distrib, mul_assoc]
  simp only [e]; generalize range 17 ×ˢ range 17 = R; generalize S ×ˢ range nB = T
  --> R : Finset (ℕ × ℕ);  T : Finset (ℤ × ℕ)  ⊢ (long)
  simp only [mul_sum, sum_mul, sum_product, sum_comm (t := R)]
  refine sum_congr rfl fun r _ => sum_congr rfl fun p _ => sum_congr rfl fun q _ => ?_
  --> r : ℕ × ℕ;  x✝² : r ∈ R;  p : ℤ × ℕ;  x✝¹ : p ∈ T;  q : ℤ × ℕ;  x✝ : q ∈ T
  --> ⊢ Gd (r.1 * 17 + r.2) a b * (… * (… * …)) = ∑ x ∈ range 2, ∑ x_1 ∈ range 2, uw (c.1 - p.1) * uw (c.2 - q.1) * cos (2 * π * (↑p.2 * ↑c.1 + ↑q.2 * ↑c.2) / ↑nB - ↑x * (π / 2)) * (Gd (r.1 * 17 + r.2) a b * (tc p.2 r.1 0 0 * tc q.2 r.2 x x_1 - ts p.2 r.1 0 0 * ts q.2 r.2 x x_1)) * (uw (d.1 - p.1) * uw (d.2 - q.1) * cos (2 * π * (↑p.2 * ↑d.1 + ↑q.2 * ↑d.2) / ↑nB - ↑x_1 * (π / 2)))
  rw [show 2*π*q.2*(c.2-d.2+(r.2-8):ℤ)/nB + (2*π*p.2*(c.1-d.1+(r.1-8):ℤ)/nB + 0) = 2*π*(p.2*c.1+q.2*c.2)/nB - 2*π*(p.2*d.1+q.2*d.2)/nB + (ang p.2 r.1 + ang q.2 r.2) by unfold ang; push_cast; /-> ⊢ 2 * π * ↑q.2 * (↑c.2 - ↑d.2 + (↑r.2 - 8)) / ↑nB + (2 * π * ↑p.2 * (↑c.1 - ↑d.1 + (↑r.1 - 8)) / ↑nB + 0) = … + (2 * π * ↑p.2 * (↑r.1 - 8) / ↑nB + 2 * π * ↑q.2 * (↑r.2 - 8) / ↑nB) -/ ring]
  --> ⊢ Gd (r.1 * 17 + r.2) a b * (… * (… * cos (… - … + (ang p.2 r.1 + ang q.2 r.2)))) = ∑ x ∈ range 2, ∑ x_1 ∈ range 2, uw (c.1 - p.1) * uw (c.2 - q.1) * cos (2 * π * (↑p.2 * ↑c.1 + ↑q.2 * ↑c.2) / ↑nB - ↑x * (π / 2)) * (Gd (r.1 * 17 + r.2) a b * (tc p.2 r.1 0 0 * tc q.2 r.2 x x_1 - ts p.2 r.1 0 0 * ts q.2 r.2 x x_1)) * (uw (d.1 - p.1) * uw (d.2 - q.1) * cos (2 * π * (↑p.2 * ↑d.1 + ↑q.2 * ↑d.2) / ↑nB - ↑x_1 * (π / 2)))
  generalize 2*π*(p.2*c.1+q.2*c.2)/nB = u; generalize 2*π*(p.2*d.1+q.2*d.2)/nB = v
  --> u v : ℝ
  --> ⊢ Gd (r.1 * 17 + r.2) a b * (… * (… * cos (u - v + (ang p.2 r.1 + ang q.2 r.2)))) = ∑ x ∈ range 2, ∑ x_1 ∈ range 2, uw (c.1 - p.1) * uw (c.2 - q.1) * cos (u - ↑x * (π / 2)) * … * (uw (d.1 - p.1) * uw (d.2 - q.1) * cos (v - ↑x_1 * (π / 2)))
  simp [sum_range_succ, tc, ts, cos_add, sin_add, cos_sub, sin_sub]; ring
omit F in
lemma psd_fam {n M} (h : psd n M) {ι} (I : Finset ι) (a : ι → ℕ) (w : ι → ℝ) (ha : ∀ i ∈ I, a i < n) : 0 ≤ ∑ i ∈ I, ∑ j ∈ I, w i * M (a i) (a j) * w j := by
  refine (h fun x => ∑ i ∈ I, if a i = x then w i else 0).trans_eq ?_
  --> ⊢ (∑ i ∈ range n, ∑ j ∈ range n, (∑ i_1 ∈ I, if a i_1 = i then w i_1 else 0) * M i j * ∑ i ∈ I, if a i = j then w i else 0) = …
  simp only [sum_mul]; simp only [mul_sum, sum_comm (s := range n) (t := I)]
  --> ⊢ (∑ x ∈ I, ∑ y ∈ I, ∑ x_1 ∈ range n, ∑ x_2 ∈ range n, (if a x = x_1 then w x else 0) * M x_1 x_2 * if a y = x_2 then w y else 0) = …
  congr! 2 with i hi j hj; /-> i : ι;  hi : i ∈ I;  j : ι;  hj : j ∈ I  ⊢ (∑ x ∈ range n, ∑ x_1 ∈ range n, (if a i = x then w i else 0) * M x x_1 * if a j = x_1 then w j else 0) = w i * M (a i) (a j) * w j -/ simp [ha i hi, ha j hj]
lemma gpsd0 {ι} (I : Finset ι) (c : ι → C2) (a : ι → ℕ) (w : ι → ℝ) (ha : ∀ i ∈ I, a i < nG) : 0 ≤ ∑ i ∈ I, ∑ j ∈ I, w i * w j * ex (c j - c i) (Gd · (a i) (a j)) := by
  have := F.g1.1
  --> this : 0 < nB
  refine nonneg_of_mul_nonneg_right (a := (nB*nB : ℝ)) ?_ (by positivity)
  --> ⊢ 0 ≤ ↑nB * ↑nB * ∑ i ∈ I, ∑ j ∈ I, w i * w j * ex (c j - c i) fun x => Gd x (a i) (a j)
  obtain ⟨S, hS⟩ : ∃ S, ∀ i ∈ I, Ioc ((c i).1 - nB) (c i).1 ∪ Ioc ((c i).2 - nB) (c i).2 ⊆ S := ⟨_, fun i => subset_biUnion_of_mem fun i => Ioc ((c i).1 - nB) (c i).1 ∪ Ioc ((c i).2 - nB) (c i).2⟩
  refine (sum_nonneg (s := (S ×ˢ range nB) ×ˢ S ×ˢ range nB) fun p hp => psd_fam (F.g2 p.1.2 (by simp at hp; omega) p.2.2 (by simp at hp; omega)) (I ×ˢ range 2) (fun i => a i.1 * 2 + i.2)
    (fun i => w i.1 * (uw ((c i.1).1-p.1.1) * uw ((c i.1).2-p.2.1) * cos (2*π*(p.1.2*(c i.1).1+p.2.2*(c i.1).2)/nB - i.2*(π/2)))) fun i h => by simp at h; have := ha _ h.1; omega).trans_eq ?_
  have f (i hi j) := frame2 F S (c i) (c j) (union_subset_iff.1 (hS i hi)) (a i) (a j)
  generalize (S ×ˢ range nB) ×ˢ S ×ˢ range nB = T at *
  --> T : Finset ((ℤ × ℕ) × ℤ × ℕ)
  --> f : ∀ i ∈ I, ∀ (j : ι), (↑nB * ↑nB * ex (c j - c i) fun x => Gd x (a i) (a j)) = ∑ p ∈ T, ∑ x ∈ range 2, ∑ z ∈ range 2, uw ((c i).1 - p.1.1) * uw ((c i).2 - p.2.1) * cos (2 * π * (↑p.1.2 * ↑(c i).1 + ↑p.2.2 * ↑(c i).2) / ↑nB - ↑x * (π / 2)) * HH p.1.2 p.2.2 (a i) (a j) x z * (uw ((c j).1 - p.1.1) * uw ((c j).2 - p.2.1) * cos (2 * π * (↑p.1.2 * ↑(c j).1 + ↑p.2.2 * ↑(c j).2) / ↑nB - ↑z * (π / 2)))
  --> ⊢ (long)
  simp only [sum_product, sum_comm (s := range 2) (t := I), sum_comm (s := T) (t := I), mul_sum]
  congr! 2 with i hi j; rw [mul_left_comm, f i hi]; simp only [mul_sum]
  --> i : ι;  hi : i ∈ I;  j : ι;  a✝ : j ∈ I  ⊢ (long)
  congr! 3 with p _ x hx z hz
  --> p : (ℤ × ℕ) × ℤ × ℕ;  a✝ : p ∈ T;  x : ℕ;  hx : x ∈ range 2;  z : ℕ;  hz : z ∈ range 2  ⊢ (long)
  have e (a x) (h : x ∈ range 2) : (a*2+x)/2 = a ∧ (a*2+x)%2 = x := by simp at h; /-> h : x ≤ 1 -/ omega
  simp only [e _ x hx, e _ z hz]; ring
def GG (d : C2) (t u : ℕ) (Z W : ℕ → ℝ) := ex d fun r => BF 45 (Gt t u r) Z W
lemma gpsd {ι} (I : Finset ι) (c : ι → C2) (t : ι → ℕ) (Z : ι → ℕ → ℝ) : 0 ≤ ∑ i ∈ I, ∑ j ∈ I, GG (c j - c i) (t i) (t j) (Z i) (Z j) := by
  refine (gpsd0 F (I ×ˢ range nG) (c ·.1) (·.2) (fun i => ∑ a ∈ range 45, Z i.1 a * Eb (t i.1) a i.2) (by simp)).trans_eq ?_
  --> ⊢ (∑ i ∈ I ×ˢ range nG, ∑ j ∈ I ×ˢ range nG, ((∑ a ∈ range 45, Z i.1 a * Eb (t i.1) a i.2) * ∑ a ∈ range 45, Z j.1 a * Eb (t j.1) a j.2) * ex (c j.1 - c i.1) fun x => Gd x i.2 j.2) = …
  simp only [sum_product, sum_comm (s := range nG) (t := I), GG, ex]; congr! 2; split_ifs; swap; /-> x✝¹ : ι;  a✝¹ : x✝¹ ∈ I;  x✝ : ι;  a✝ : x✝ ∈ I;  h✝ : ¬inr (c x✝ - c x✝¹)  ⊢ ∑ x ∈ range nG, ∑ x_1 ∈ range nG, ((∑ x_2 ∈ range 45, Z x✝¹ x_2 * Eb (t x✝¹) x_2 x) * ∑ x ∈ range 45, Z x✝ x * Eb (t x✝) x x_1) * 0 = 0 -/ · simp
  --> x✝¹ : ι;  a✝¹ : x✝¹ ∈ I;  x✝ : ι;  a✝ : x✝ ∈ I;  h✝ : inr (c x✝ - c x✝¹)
  --> ⊢ ∑ x ∈ range nG, ∑ x_1 ∈ range nG, ((∑ x_2 ∈ range 45, Z x✝¹ x_2 * Eb (t x✝¹) x_2 x) * ∑ x ∈ range 45, Z x✝ x * Eb (t x✝) x x_1) * Gd (ro (c x✝ - c x✝¹)) x x_1 = BF 45 (Gt (t x✝¹) (t x✝) (ro (c x✝ - c x✝¹))) (Z x✝¹) (Z x✝)
  simp only [BF, Gt, G1, sum_mul]; simp only [mul_sum, sum_mul, sum_comm (s := range nG) (t := range 45)]; congr! 4; /-> a✝⁵ : x✝⁵ ∈ I;  a✝⁴ : x✝⁴ ∈ I;  h✝ : inr (c x✝⁴ - c x✝⁵);  x✝³ : ℕ;  a✝³ : x✝³ ∈ range 45;  x✝² : ℕ;  a✝² : x✝² ∈ range 45;  x✝¹ : ℕ;  a✝¹ : x✝¹ ∈ range nG;  x✝ : ℕ;  a✝ : x✝ ∈ range nG  ⊢ Z x✝⁵ x✝³ * Eb (t x✝⁵) x✝³ x✝¹ * (Z x✝⁴ x✝² * Eb (t x✝⁴) x✝² x✝) * Gd (ro (c x✝⁴ - c x✝⁵)) x✝¹ x✝ = Z x✝⁵ x✝³ * (Eb (t x✝⁵) x✝³ x✝¹ * (Gd (ro (c x✝⁴ - c x✝⁵)) x✝¹ x✝ * Eb (t x✝⁴) x✝² x✝)) * Z x✝⁴ x✝² -/ ring
end Lo
end
end

section
open MeasureTheory Real Filter Topology Finset Numerics
noncomputable section
namespace Lo
def PD (n : ℕ) (c : ℕ → ℕ → ℝ) (s y : ℝ) := PE n (fun i j => if i+1 < n then (i+1 : ℕ) * c (i+1) j else 0) s y
abbrev Fd := ℕ → ℕ → ℕ → ℝ
def FV (n : ℕ) (u : Fd) (s y : ℝ) (e : ℕ) := if e = 0 then PE n (u 0) s y else PE n (u 1) y s
def Dv (n : ℕ) (u : Fd) (s y : ℝ) := PD n (u 0) s y + PD n (u 1) y s
def DV (n : ℕ) (u : Fd) (s y : ℝ) (p : ℕ → ℝ) := Dv n u s y + 2 * BF 2 Me p (FV n u s y)
lemma ff_eq (k a s y) : ff k a s y = PE 5 (fd k a) s y := rfl
lemma alf_eq (t w k s y) : alf t w k s y = if w = 19 then 0 else if 0 < t ∧ 6 ≤ w ∧ w < 18 then ka t w else PE 7 (al t w k) s y := rfl
lemma ve_eq (w k a e s y) : ve w k a e s y = Ev w k e 0 * PE 6 (vd 0 k a 0) s y + Ev w k e 1 * PE 6 (vd 0 k a 1) y s := rfl
def Zm (c k : ℕ) (s y : ℝ) (x a : ℕ) : ℝ := if x = 0 then (if a < 15 then ff k a s y else Dv 6 (Vc c k (a%15)) s y) else if a < 15*((x+1)/2) then 0 else
  (if x < 3 then -4 else 2) * ∑ e ∈ range 2, FV 6 (Vc c k (a%15)) s y e * Me e ((x+1)%2)
def Mx (c k : ℕ) (s y : ℝ) (x z : ℕ) : ℝ := (if x < 3 ∧ z < 3 then PE 13 (Nd c k x z) s y else 0) + (if x + z = 0 then lfe k s y else 0) + Cc c k x z -
  ∑ a ∈ range 45, Zm c k s y x a * ∑ b ∈ range 45, Dc c a b * Zm c k s y z b
lemma BF_sum (n m) (w : ℕ → ℝ) (M : Fd) (u v) : ∑ i ∈ range m, w i * BF n (M i) u v = BF n (fun x z => ∑ i ∈ range m, w i * M i x z) u v := by
  simp only [BF, mul_sum, sum_mul, sum_comm (s := range m) (t := range n)]; congr! 3; /-> a✝² : x✝² ∈ range n;  a✝¹ : x✝¹ ∈ range n;  a✝ : x✝ ∈ range m  ⊢ w x✝ * (u x✝² * M x✝ x✝² x✝¹ * v x✝¹) = u x✝² * (w x✝ * M x✝ x✝² x✝¹) * v x✝¹ -/ ring
lemma BF_add (n) (M N : ℕ → ℕ → ℝ) (u v) : BF n (fun a b => M a b + N a b) u v = BF n M u v + BF n N u v := by simp only [BF, mul_add, add_mul, sum_add_distrib]
lemma BF_div (n) (M : ℕ → ℕ → ℝ) (u v c) : BF n (fun a b => M a b / c) u v = BF n M u v / c := by simp only [BF, sum_div]; congr! 2; /-> a✝¹ : x✝¹ ∈ range n;  a✝ : x✝ ∈ range n  ⊢ u x✝¹ * (M x✝¹ x✝ / c) * v x✝ = u x✝¹ * M x✝¹ x✝ * v x✝ / c -/ ring
lemma BF_T (n) (M : ℕ → ℕ → ℝ) (u v) : BF n (fun a b => M b a) u v = BF n M v u := by rw [BF, BF, sum_comm]; congr! 2; ring
lemma BF_congr {n} {M N : ℕ → ℕ → ℝ} (h : ∀ a < n, ∀ b < n, M a b = N a b) : BF n M = BF n N := by
  ext; unfold BF; congr! 4 with a x b y; /-> x✝¹ x✝ : ℕ → ℝ;  a : ℕ;  x : a ∈ range n;  b : ℕ;  y : b ∈ range n  ⊢ M a b = N a b -/ exact h _ (mem_range.1 x) _ (mem_range.1 y)
abbrev I01 (x : ℝ) := 0 ≤ x ∧ x ≤ 1
def wc (x : ℝ) := 2 / √π * ∫ t in (1/32 : ℝ)..1, exp (-x * t^2)
lemma exp7 (x : ℝ) : ∑ p ∈ range 8, x^p / p.factorial ≤ exp x := by
  have d (x : ℝ) : HasDerivAt (fun x : ℝ => (∑ p ∈ range 8, x^p / p.factorial) / exp x) (-(x * (x^6 / 5040 / exp x))) x := by
    refine ((HasDerivAt.fun_sum fun p _ => (hasDerivAt_pow p x).div_const _).div (hasDerivAt_exp x) (by simp)).congr_deriv ?_
    --> ⊢ ((∑ i ∈ range 8, ↑i * x ^ (i - 1) / ↑i.factorial) * rexp x - (∑ i ∈ range 8, x ^ i / ↑i.factorial) * rexp x) / rexp x ^ 2 = -(x * (x ^ 6 / 5040 / rexp x))
    simp [sum_range_succ, Nat.factorial]; field_simp; /-> ⊢ ((((((1 + x) * 6 + x ^ 2 * 3) * 24 + x ^ 3 * 6 * 4) * 120 + x ^ 4 * 6 * 24 * 5) * 720 + x ^ 5 * 6 ^ 2 * 24 * 120) * 5040 + x ^ 6 * 6 * 24 * 120 * 720 * 7) * 2 - (5040 * (720 * (120 * (24 * (6 * ((1 + x) * 2 + x ^ 2) + x ^ 3 * 2) + x ^ 4 * 6 * 2) + x ^ 5 * 6 * 24 * 2) + x ^ 6 * 6 * 24 * 120 * 2) + x ^ 7 * 6 * 24 * 120 * 720 * 2) = -(x ^ 7 * 6 * 24 * 120 * 720 * 2) -/ ring
  have e := intervalIntegral.integral_eq_sub_of_hasDerivAt (a := 0) (b := x) (fun x _ => d x) (Continuous.intervalIntegrable (by fun_prop (disch := simp)) _ _)
  --> e : ∫ (y : ℝ) in 0..x, -(y * (y ^ 6 / 5040 / rexp y)) = (∑ p ∈ range 8, x ^ p / ↑p.factorial) / rexp x - (∑ p ∈ range 8, 0 ^ p / ↑p.factorial) / rexp 0
  have : 0 ≤ ∫ x in (0:ℝ)..x, x * (x^6 / 5040 / exp x) := by
    obtain h | h := le_total 0 x
    --> h : 0 ≤ x
    · exact intervalIntegral.integral_nonneg h fun _ h => mul_nonneg h.1 (by positivity)
    --> h : x ≤ 0
    rw [intervalIntegral.integral_symm, ← intervalIntegral.integral_neg]
    --> ⊢ 0 ≤ ∫ (x : ℝ) in x..0, -(x * (x ^ 6 / 5040 / rexp x))
    exact intervalIntegral.integral_nonneg h fun _ h => neg_nonneg.2 (mul_nonpos_of_nonpos_of_nonneg h.2 (by positivity))
  rw [intervalIntegral.integral_neg, show (∑ p ∈ range 8, (0:ℝ)^p / p.factorial) / exp 0 = 1 by simp [sum_range_succ]] at e
  --> e : -∫ (x : ℝ) in 0..x, x * (x ^ 6 / 5040 / rexp x) = (∑ p ∈ range 8, x ^ p / ↑p.factorial) / rexp x - 1
  rw [← div_le_one (exp_pos x)]; /-> ⊢ (∑ p ∈ range 8, x ^ p / ↑p.factorial) / rexp x ≤ 1 -/ linarith
lemma tay_le (j x) : tay j x ≤ wc x := by
  have m (p) : mom j p = 2 / √π * ∫ t in (1/32 : ℝ)..1, t^(2*p) * exp (-kn j * t^2) := by
    rw [mom]; generalize (1/32 : ℝ) = c
    --> c : ℝ
    --> ⊢ 2 / √π * (boys p (kn j) - c ^ (2 * p + 1) * boys p (kn j * c ^ 2)) = 2 / √π * ∫ (t : ℝ) in c..1, t ^ (2 * p) * rexp (-kn j * t ^ 2)
    have := intervalIntegral.mul_integral_comp_mul_left (a := 0) (b := 1) (c := c) (f := fun t => t^(2*p) * exp (-kn j * t^2))
    --> this : c * ∫ (x : ℝ) in 0..1, (c * x) ^ (2 * p) * rexp (-kn j * (c * x) ^ 2) = ∫ (x : ℝ) in c * 0..c * 1, x ^ (2 * p) * rexp (-kn j * x ^ 2)
    rw [mul_zero, mul_one] at this
    --> this : … = ∫ (x : ℝ) in 0..c, x ^ (2 * p) * rexp (-kn j * x ^ 2)
    rw [← intervalIntegral.integral_interval_sub_left (a := 0) (Continuous.intervalIntegrable (by fun_prop) _ _) (Continuous.intervalIntegrable (by fun_prop) _ _), ← this]
    congr 2; simp only [boys, ← intervalIntegral.integral_const_mul]; congr 1; ext; /-> ⊢ c ^ (2 * p + 1) * (x✝ ^ (2 * p) * rexp (-(kn j * c ^ 2) * x✝ ^ 2)) = c * ((c * x✝) ^ (2 * p) * rexp (-kn j * (c * x✝) ^ 2)) -/ ring_nf
  simp only [tay, m, mul_div_assoc, mul_assoc, ← mul_sum, wc]; gcongr _ * ?_
  --> ⊢ ∑ i ∈ range 8, (∫ (t : ℝ) in 1 / 32..1, t ^ (2 * i) * rexp (-kn j * t ^ 2)) / ↑i.factorial * (kn j - x) ^ i ≤ ∫ (t : ℝ) in 1 / 32..1, rexp (-x * t ^ 2)
  simp only [← intervalIntegral.integral_div, ← intervalIntegral.integral_mul_const]
  --> ⊢ ∑ x_1 ∈ range 8, ∫ (x_2 : ℝ) in 1 / 32..1, x_2 ^ (2 * x_1) * rexp (-kn j * x_2 ^ 2) / ↑x_1.factorial * (kn j - x) ^ x_1 ≤ …
  rw [← intervalIntegral.integral_finsetSum fun _ _ => Continuous.intervalIntegrable (by fun_prop) _ _]
  --> ⊢ ∫ (x_1 : ℝ) in 1 / 32..1, ∑ i ∈ range 8, x_1 ^ (2 * i) * rexp (-kn j * x_1 ^ 2) / ↑i.factorial * (kn j - x) ^ i ≤ …
  refine intervalIntegral.integral_mono (by norm_num) (Continuous.intervalIntegrable (by fun_prop) _ _) (Continuous.intervalIntegrable (by fun_prop) _ _) fun t => ?_
  --> t : ℝ
  --> ⊢ ∑ i ∈ range 8, t ^ (2 * i) * rexp (-kn j * t ^ 2) / ↑i.factorial * (kn j - x) ^ i ≤ rexp (-x * t ^ 2)
  dsimp only
  grw [show -x*t^2 = (kn j - x)*t^2 + -kn j*t^2 by ring, exp_add, ← exp7 ((kn j - x)*t^2), sum_mul]
  --> ⊢ … ≤ ∑ i ∈ range 8, ((kn j - x) * t ^ 2) ^ i / ↑i.factorial * rexp (-kn j * t ^ 2)
  exact sum_le_sum fun p _ => le_of_eq (by rw [mul_pow]; /-> p : ℕ;  x✝ : p ∈ range 8  ⊢ t ^ (2 * p) * rexp (-kn j * t ^ 2) / ↑p.factorial * (kn j - x) ^ p = (kn j - x) ^ p * (t ^ 2) ^ p / ↑p.factorial * rexp (-kn j * t ^ 2) -/ ring)
def fBf (t u r k l : ℕ) (s y v w : ℝ) := ∑ b ∈ range 15, (∑ a ∈ range 15, ff k a s y * Ms t u r a b) * ff l b v w
def hh (t u r k l e : ℕ) (s y v w : ℝ) := ∑ b ∈ range 15, (∑ a ∈ range 9, ve (wo r) k a e s y * Ms t u r (15+a) b) * ff l b v w
def Psi (t u r k l a b : ℕ) (s y v w : ℝ) := fBf t u r k l s y v w + om u (wo r) a * alf t (wo r) k s y + om t (wo (288-r)) b * alf u (wo (288-r)) l v w +
  ∑ e ∈ range (if u = t ∧ ac t (wo r) = 1 then 2 else 0), (hh t u r k l e s y v w ^ 2 + hh u t (288-r) l k e v w s y ^ 2)
lemma fBf_eq (t u r k l s y v w) : fBf t u r k l s y v w = BF 15 (Ms t u r) (ff k · s y) (ff l · v w) := by
  rw [BF, sum_comm]; /-> ⊢ fBf t u r k l s y v w = ∑ y_1 ∈ range 15, ∑ x ∈ range 15, ff k x s y * Ms t u r x y_1 * ff l y_1 v w -/ simp only [fBf, sum_mul]
lemma Ms_T {r} (h : r < 289) (t u a b) : Ms u t (288-r) b a = Ms t u r a b := by rw [Ms, Ms, Nat.sub_sub_self (by omega), add_comm]
def Good (n : ℕ) := ∀ x : ℕ → ℝ, (∀ i < 4, lo n i ≤ x i ∧ x i ≤ hi n i) →
  Psi (nd n 0) (nd n 1) (nd n 2) (nd n 3) (nd n 4) (nd n 5) (nd n 6) (x 0) (x 1) (x 2) (x 3) ≤ wc (r2 (nd n 2) (nd n 3) (nd n 4) (x 0) (x 1) (x 2) (x 3))
def Vm (s y : ℝ) := -2 * 0.0394 * (cos (2*π/3*(s+y) + π/4) + cos (2*π/3*(y-2*s) + π/4) + cos (2*π/3*(s-2*y) + π/4))
lemma wt_le (x) (a : -2 ≤ x) (b : x ≤ 2) : cos (2*π/3*x + π/4) - wt x ≤ 1e-9 := by
  have h : |2*π/3*x| ≤ 4.2 := by grw [abs_mul, abs_le.2 ⟨a, b⟩, abs_of_pos (by positivity), pi_lt_d2]; /-> ⊢ 2 * 3.15 / 3 * 2 ≤ 4.2 -/ norm_num
  rw [wt]; generalize 2*π/3*x = y at *
  --> y : ℝ;  h : |y| ≤ 4.2
  --> ⊢ cos (y + π / 4) - ∑ p ∈ range 31, cos (π / 4 + ↑p * (π / 2)) / ↑p.factorial * y ^ p ≤ 1e-9
  have e := Complex.exp_bound' (x := y * .I) (n := 31) (by simp; /-> ⊢ |y| / 32 ≤ 2⁻¹ -/ linarith)
  --> e : ‖Complex.exp (↑y * Complex.I) - ∑ m ∈ range 31, (↑y * Complex.I) ^ m / ↑m.factorial‖ ≤ ‖↑y * Complex.I‖ ^ 31 / ↑(Nat.factorial 31) * 2
  rw [← one_mul ‖_‖, ← ee_norm (π/4), ← norm_mul] at e
  --> e : ‖ee (π / 4) * (Complex.exp (↑y * Complex.I) - …)‖ ≤ …
  refine le_of_eq_of_le ?_ (((Complex.re_le_norm _).trans e).trans (by simp; grw [h]; /-> ⊢ 4.2 ^ 31 / ↑(Nat.factorial 31) * 2 ≤ 1e-9 -/ norm_num [Nat.factorial]))
  --> ⊢ … = (ee (π / 4) * (Complex.exp (↑y * Complex.I) - ∑ m ∈ range 31, (↑y * Complex.I) ^ m / ↑m.factorial)).re
  rw [mul_sub, mul_sum, Complex.sub_re, Complex.re_sum]; congr 1
  --> ⊢ cos (y + π / 4) = (ee (π / 4) * Complex.exp (↑y * Complex.I)).re
  · rw [← Complex.exp_ofReal_mul_I_re, ee, ← Complex.exp_add]; push_cast; /-> ⊢ (Complex.exp ((↑y + ↑π / 4) * Complex.I)).re = (Complex.exp (↑π / 4 * Complex.I + ↑y * Complex.I)).re -/ ring_nf
  --> ⊢ … = ∑ i ∈ range 31, (ee (π / 4) * ((↑y * Complex.I) ^ i / ↑i.factorial)).re
  refine sum_congr rfl fun p _ => ?_
  --> p : ℕ;  x✝ : p ∈ range 31
  --> ⊢ cos (π / 4 + ↑p * (π / 2)) / ↑p.factorial * y ^ p = (ee (π / 4) * ((↑y * Complex.I) ^ p / ↑p.factorial)).re
  rw [mul_pow, ← show ee (π/2) = .I by simp [ee], ee_pow, ← Complex.ofReal_pow, cos_add]
  --> ⊢ (cos (π / 4) * cos (↑p * (π / 2)) - sin (π / 4) * sin (↑p * (π / 2))) / ↑p.factorial * y ^ p = (ee (π / 4) * (↑(y ^ p) * ee (↑p * (π / 2)) / ↑p.factorial)).re
  generalize π/4 = a; generalize p*(π/2) = b; generalize y^p = c; simp [ee]; /-> a b c : ℝ  ⊢ (cos a * cos b - sin a * sin b) / ↑p.factorial * c = cos a * (c * cos b / ↑p.factorial) - sin a * (c * sin b / ↑p.factorial) -/ ring
def Y3 (f : ℕ → ℝ) (x : ℕ) := if x = 0 then 1 else f (x-1)
def JV (c m k : ℕ) (u : Fd) (s y : ℝ) := Dv 10 u s y + ∑ w ∈ range 19, ub c m w * PE 7 (al (c-63) w k) s y - BF 3 (fun x z => PE 13 (Nd c k x z) s y) (Y3 (FV 10 u s y)) (Y3 (FV 10 u s y))
lemma PE_sum (n m) (w : ℕ → ℝ) (M : Fd) (u v) : ∑ i ∈ range m, w i * PE n (M i) u v = PE n (fun x z => ∑ i ∈ range m, w i * M i x z) u v := by
  simp only [PE, mul_sum, sum_mul, sum_comm (s := range m) (t := range n), mul_assoc]
lemma cl_t (t m) : cl t m - 63 = t := by unfold cl; /-> ⊢ (if t = 0 then m % 64 else 63 + t) - 63 = t -/ split_ifs <;> omega
lemma cl_lt {t} (h : t < 3) (m) : cl t m < 66 := by unfold cl; /-> ⊢ (if t = 0 then m % 64 else 63 + t) < 66 -/ split_ifs <;> omega
structure El where
  (t m k : ℕ)
  (s y : ℝ)
def El.ok (e : El) := e.t < 3 ∧ e.m < 262144 ∧ e.k < 3 ∧ I01 e.s ∧ I01 e.y
def El.Φ (e : El) := FV 10 (FF e.t e.m e.k) e.s e.y
def El.f (e : El) (a : ℕ) := ff e.k a e.s e.y
def El.d (e : El) (p : ℕ → ℝ) (a : ℕ) := DV 6 (Vc (cl e.t e.m) e.k a) e.s e.y p
def El.g (e : El) := e.d fun x => -2 * e.Φ x
def El.z (e : El) (a : ℕ) := if a < 15 then e.f a else e.g (a-15)
def El.Z (e : El) (p : ℕ → ℝ) (a : ℕ) := if a < 30 then e.z a else e.d p (a-30)
def El.q (e : El) (p : ℕ → ℝ) (a : ℕ) := sc (cl e.t e.m) * (p a + 2 * e.Φ a)
def El.cost (e : El) (p : ℕ → ℝ) (w : ℕ) := BF 45 (Dd w) (e.Z p) (e.Z p) / 2 + BF 2 (Th w e.k) (e.q p) (e.q p)
def El.loc (e : El) (p : ℕ → ℝ) := BF 2 Me p p / 2 + Vm e.s e.y + DV 10 (FF e.t e.m e.k) e.s e.y p
variable (F : FL)
include F
lemma Mx_psd {c k s y} (hc : c < 66) (hk : k < 3) (hs : I01 s) (hy : I01 y) (Y) : 0 ≤ BF 5 (Mx c k s y) Y Y := by
  obtain ⟨p, h⟩ := F.c1 c hc k hk
  --> p : 0 < sub c
  --> h : ∀ i < sub c, ∀ j < sub c, mchk c k (↑i / ↑(sub c)) (↑(i + 1) / ↑(sub c)) (↑j / ↑(sub c)) (↑(j + 1) / ↑(sub c)) = 0
  have C {x} (h : I01 x) := cover (fun i => i / sub c) _ p (x := x) (by simp [h.1]) (by simp [h.2, p.ne'])
  --> C : ∀ {x : ℝ}, I01 x → ∃ i < sub c, ↑i / ↑(sub c) ≤ x ∧ x ≤ ↑(i + 1) / ↑(sub c)
  obtain ⟨i, hi, a⟩ := C hs; obtain ⟨j, hj, b⟩ := C hy
  --> i : ℕ;  hi : i < sub c;  a : ↑i / ↑(sub c) ≤ s ∧ s ≤ ↑(i + 1) / ↑(sub c);  j : ℕ;  hj : j < sub c
  --> b : ↑j / ↑(sub c) ≤ y ∧ y ≤ ↑(j + 1) / ↑(sub c)
  refine bern2 F (d := 12) (by simp) (by gcongr; simp) a (by gcongr; simp) b (fun s y => BF 5 (Mx c k s y) Y Y) (fun _ => ?_) (fun _ => ?_) fun a ha b hb => ?_
  --> ⊢ P1 12 fun x => BF 5 (Mx c k x x✝) Y Y
  iterate 2 simp only [BF, Mx, Zm, lfe, ff_eq, FV, Dv, PD]; deg
  --> a : ℕ;  ha : a < 12 + 1;  b : ℕ;  hb : b < 12 + 1
  --> ⊢ 0 ≤ ∑ j_1 ∈ range (12 + 1), bt 12 b j_1 * ∑ i_1 ∈ range (12 + 1), bt 12 a i_1 * BF 5 (Mx c k (nod (↑i / ↑(sub c)) (↑(i + 1) / ↑(sub c)) 12 i_1) (nod (↑j / ↑(sub c)) (↑(j + 1) / ↑(sub c)) 12 j_1)) Y Y
  simp only [BF_sum]
  --> ⊢ 0 ≤ BF 5 (fun x z => ∑ i_1 ∈ range (12 + 1), bt 12 b i_1 * ∑ i_2 ∈ range (12 + 1), bt 12 a i_2 * Mx c k (nod (↑i / ↑(sub c)) (↑(i + 1) / ↑(sub c)) 12 i_2) (nod (↑j / ↑(sub c)) (↑(j + 1) / ↑(sub c)) 12 i_1) x z) Y Y
  obtain ⟨a, b, c, d, e⟩ := if0 (sum0 (sum0 (h i hi j hj) ha) hb)
  --> hc : c✝ < 66;  p : 0 < sub c✝
  --> h : ∀ i < sub c✝, ∀ j < sub c✝, mchk c✝ k (↑i / ↑(sub c✝)) (↑(i + 1) / ↑(sub c✝)) (↑j / ↑(sub c✝)) (↑(j + 1) / ↑(sub c✝)) = 0
  --> C : ∀ {x : ℝ}, I01 x → ∃ i < sub c✝, ↑i / ↑(sub c✝) ≤ x ∧ x ≤ ↑(i + 1) / ↑(sub c✝);  hi : i < sub c✝
  --> a✝¹ : ↑i / ↑(sub c✝) ≤ s ∧ s ≤ ↑(i + 1) / ↑(sub c✝);  hj : j < sub c✝
  --> b✝¹ : ↑j / ↑(sub c✝) ≤ y ∧ y ≤ ↑(j + 1) / ↑(sub c✝);  ha : a✝ < 12 + 1;  hb : b✝ < 12 + 1
  --> ⊢ 0 ≤ BF 5 (fun x z => ∑ i_1 ∈ range (12 + 1), bt 12 b✝ i_1 * ∑ i_2 ∈ range (12 + 1), bt 12 a✝ i_2 * Mx c✝ k (nod (↑i / ↑(sub c✝)) (↑(i + 1) / ↑(sub c✝)) 12 i_2) (nod (↑j / ↑(sub c✝)) (↑(j + 1) / ↑(sub c✝)) 12 i_1) x z) Y Y
  exact schur a (schur b (schur c (schur d (schur e le_rfl))))
set_option maxHeartbeats 2000000 in
lemma good (n) (h : n < nN) : Good n := by
  induction n using Nat.strong_induction_on with | _ n ih => ?_
  --> ih : ∀ m < n, m < nN → Good m
  intro x hx
  --> x : ℕ → ℝ;  hx : ∀ i < 4, lo n i ≤ x i ∧ x i ≤ hi n i
  --> ⊢ Psi (nd n 0) (nd n 1) (nd n 2) (nd n 3) (nd n 4) (nd n 5) (nd n 6) (x 0) (x 1) (x 2) (x 3) ≤ wc (r2 (nd n 2) (nd n 3) (nd n 4) (x 0) (x 1) (x 2) (x 3))
  obtain ⟨a, b, c⟩ | ⟨l, d0, d1, p, a, b, c, d⟩ := F.p1 n h
  --> a : nd n 8 < 4;  b : kid n (nd n 9) (lo n (nd n 8)) (wd n 0) = 0
  --> c : kid n (nd n 10) (wd n 0) (hi n (nd n 8)) = 0
  · have K {c A B} (k : kid n c A B = 0) (a : A ≤ x (nd n 8)) (b : x (nd n 8) ≤ B) :
        Psi (nd n 0) (nd n 1) (nd n 2) (nd n 3) (nd n 4) (nd n 5) (nd n 6) (x 0) (x 1) (x 2) (x 3) ≤ wc (r2 (nd n 2) (nd n 3) (nd n 4) (x 0) (x 1) (x 2) (x 3)) := by
      obtain ⟨l, e, f⟩ := if0 k
      --> l : c < n;  e : ∀ f < 7, nd c f = nd n f
      --> f : ∀ x < 4, (lo c x = if x = nd n 8 then A else lo n x) ∧ hi c x = if x = nd n 8 then B else hi n x
      simpa (disch := omega) only [e] using ih c l (by omega) x fun i h => by rw [(f i h).1, (f i h).2]; split_ifs with e; /-> i : ℕ;  h : i < 4;  e : i = nd n 8  ⊢ A ≤ x i ∧ x i ≤ B -/ exacts [e ▸ ⟨a, b⟩, hx i h]
    exact (le_total _ _).elim (K b (hx _ a).1) (K c · (hx _ a).2)
  --> l : ∀ x < 4, lo n x < hi n x
  --> d0 : (if nd n 1 = nd n 0 ∧ ac (nd n 0) (wo (nd n 2)) = 1 then 5 else 3) ≤ nd n 7;  d1 : nd n 7 ≤ 6
  --> p : 0 < nd n 10;  a : rchk n 1 (kn (nd n 9)) = 0;  b : rchk n (-1) (kn (nd n 9 + nd n 10)) = 0
  --> c : ∀ j < nd n 10, wchk n (nd n 9 + j) = 0
  --> d : leaf n (nd n 0) (nd n 1) (nd n 2) (nd n 3) (nd n 4) (2 * nd n 7) = 0
  have R {A B} (h : rchk n A B = 0) := bern4 F 2 (by simp) l hx (fun s y v w => A * (r2 (nd n 2) (nd n 3) (nd n 4) s y v w - B)) (fun _ _ _ => by simp only [r2, qd, px, py]; and_intros <;> deg) h
  --> R : ∀ {A B : ℝ}, rchk n A B = 0 → 0 ≤ A * (r2 (nd n 2) (nd n 3) (nd n 4) (x 0) (x 1) (x 2) (x 3) - B)
  obtain ⟨j, hj, e⟩ := cover (fun j => kn (nd n 9 + j)) _ p (x := r2 (nd n 2) (nd n 3) (nd n 4) (x 0) (x 1) (x 2) (x 3)) (by simpa using R a) (by simpa using R b)
  --> j : ℕ;  hj : j < nd n 10
  --> e : kn (nd n 9 + j) ≤ r2 (nd n 2) (nd n 3) (nd n 4) (x 0) (x 1) (x 2) (x 3) ∧ r2 (nd n 2) (nd n 3) (nd n 4) (x 0) (x 1) (x 2) (x 3) ≤ kn (nd n 9 + (j + 1))
  have u := bern F (d := 7) (by simp) (by unfold kn; gcongr; simp) e (fun x => tay (nd n 9 + j) x - wp n x) (by simp only [tay, wp]; deg) fun k hk => if0 (sum0 (c j hj) hk)
  --> u : 0 ≤ tay (nd n 9 + j) (r2 (nd n 2) (nd n 3) (nd n 4) (x 0) (x 1) (x 2) (x 3)) - wp n (r2 (nd n 2) (nd n 3) (nd n 4) (x 0) (x 1) (x 2) (x 3))
  have v := bern4 F (2 * nd n 7) (by split_ifs at d0 <;> omega) l hx (fun s y v w => wp n (r2 (nd n 2) (nd n 3) (nd n 4) s y v w) - Psi (nd n 0) (nd n 1) (nd n 2) (nd n 3) (nd n 4) (nd n 5) (nd n 6) s y v w)
    (fun _ _ _ => by
      --> x✝² x✝¹ x✝ : ℝ  ⊢ (long)
      clear * - d0
      split_ifs at d0 with h <;> simp only [Psi, h, and_self, if_true, if_false, sum_range_zero, fBf, hh, ff_eq, ve_eq, alf_eq, wp, r2, qd, px, py] <;> and_intros <;> (apply P1.mono; deg1; simp; omega)) d
  --> v : 0 ≤ wp n (r2 (nd n 2) (nd n 3) (nd n 4) (x 0) (x 1) (x 2) (x 3)) - Psi (nd n 0) (nd n 1) (nd n 2) (nd n 3) (nd n 4) (nd n 5) (nd n 6) (x 0) (x 1) (x 2) (x 3)
  exact (sub_nonneg.1 v).trans ((sub_nonneg.1 u).trans (tay_le ..))
lemma ac_neg {t r} (ht : t < 3) (hr : r < 289) : ac t (wo (288-r)) = ac t (wo r) := (F.w2 r hr).2 t ht
omit F in
lemma r2_T {r} (h : r < 289) (k l s y v w) : r2 (288-r) l k v w s y = r2 r k l s y v w := by
  have a : (288-r)/17 + r/17 = 16 ∧ (288-r)%17 + r%17 = 16 := by omega
  simp only [← Nat.cast_inj (R := ℝ), Nat.cast_add, ← eq_sub_iff_add_eq] at a
  --> a : ↑((288 - r) / 17) = ↑16 - ↑(r / 17) ∧ ↑((288 - r) % 17) = ↑16 - ↑(r % 17)
  simp only [r2, qd, Nat.cast_add, Nat.cast_mul, a]; push_cast; ring
lemma pair {e f : El} (he : e.ok) (hf : f.ok) {r a b} (hr : r < 289) (o : ¬(r = 144 ∧ (f.t ≠ e.t ∨ e.t = 0))) (ha : a < f.t/2+1) (hb : b < e.t/2+1) :
    Psi e.t f.t r e.k f.k a b e.s e.y f.s f.y ≤ wc (r2 r e.k f.k e.s e.y f.s f.y) := by
  wlog h : r < 145
  --> this : FL → ∀ {e f : El}, e.ok → f.ok → ∀ {r a b : ℕ}, r < 289 → ¬(r = 144 ∧ (f.t ≠ e.t ∨ e.t = 0)) → a < f.t / 2 + 1 → b < e.t / 2 + 1 → r < 145 → Psi e.t f.t r e.k f.k a b e.s e.y f.s f.y ≤ wc (r2 r e.k f.k e.s e.y f.s f.y)
  --> h : ¬r < 145
  · rw [← r2_T hr]; refine le_of_eq_of_le ?_ (this F hf he (by omega) (by omega) hb ha (by omega))
    --> ⊢ Psi e.t f.t r e.k f.k a b e.s e.y f.s f.y = Psi f.t e.t (288 - r) f.k e.k b a f.s f.y e.s e.y
    have : (e.t = f.t ∧ ac f.t (wo (288-r)) = 1) ↔ f.t = e.t ∧ ac e.t (wo r) = 1 := by rw [ac_neg F hf.1 hr]; clear * -; /-> ⊢ e.t = f.t ∧ ac f.t (wo r) = 1 ↔ f.t = e.t ∧ ac e.t (wo r) = 1 -/ grind
    simp only [Psi, fBf_eq, this, Nat.sub_sub_self (show r ≤ 288 by omega)]
    rw [← BF_T _ (Ms _ _ (288-r))]; simp only [Ms_T hr, sum_add_distrib]; ring
  --> h : r < 145
  have R := if0 ((F.p2 _ he.1 _ hf.1 r h).resolve_left o _ he.2.2.1 _ hf.2.2.1 a ha b hb)
  generalize root e.t f.t r e.k f.k a b = n at R
  --> n : ℕ
  --> R : n < nN ∧ (∀ x < 4, lo n x = 0 ∧ hi n x = 1) ∧ nd n 2 = r ∧ nd n 3 = e.k ∧ nd n 4 = f.k ∧ (nd n 0 = e.t ∧ nd n 1 = f.t ∧ nd n 5 = a ∧ nd n 6 = b ∨ wo r = 19 ∧ wo (288 - r) = 19 ∧ ∀ x < 15, ∀ z < 15, Ms (nd n 0) (nd n 1) r x z = Ms e.t f.t r x z)
  obtain ⟨hn, B, e2, e3, e4, R⟩ := R
  --> hn : n < nN;  B : ∀ x < 4, lo n x = 0 ∧ hi n x = 1;  e2 : nd n 2 = r;  e3 : nd n 3 = e.k
  --> e4 : nd n 4 = f.k
  --> R : nd n 0 = e.t ∧ nd n 1 = f.t ∧ nd n 5 = a ∧ nd n 6 = b ∨ wo r = 19 ∧ wo (288 - r) = 19 ∧ ∀ x < 15, ∀ z < 15, Ms (nd n 0) (nd n 1) r x z = Ms e.t f.t r x z
  have := good F n hn (fun i => [e.s, e.y, f.s, f.y].getD i 0) fun i h => by
    --> i : ℕ;  h : i < 4  ⊢ lo n i ≤ [e.s, e.y, f.s, f.y].getD i 0 ∧ [e.s, e.y, f.s, f.y].getD i 0 ≤ hi n i
    rw [(B i h).1, (B i h).2]; interval_cases i; /-> h : 0 < 4  ⊢ 0 ≤ [e.s, e.y, f.s, f.y].getD 0 0 ∧ [e.s, e.y, f.s, f.y].getD 0 0 ≤ 1 -/ exacts [he.2.2.2.1, he.2.2.2.2, hf.2.2.2.1, hf.2.2.2.2]
  --> this : Psi (nd n 0) (nd n 1) (nd n 2) (nd n 3) (nd n 4) (nd n 5) (nd n 6) ([e.s, e.y, f.s, f.y].getD 0 0) ([e.s, e.y, f.s, f.y].getD 1 0) ([e.s, e.y, f.s, f.y].getD 2 0) ([e.s, e.y, f.s, f.y].getD 3 0) ≤ wc (r2 (nd n 2) (nd n 3) (nd n 4) ([e.s, e.y, f.s, f.y].getD 0 0) ([e.s, e.y, f.s, f.y].getD 1 0) ([e.s, e.y, f.s, f.y].getD 2 0) ([e.s, e.y, f.s, f.y].getD 3 0))
  rw [e2, e3, e4] at this; refine le_of_eq_of_le ?_ this
  --> this : Psi (nd n 0) (nd n 1) r e.k f.k (nd n 5) (nd n 6) ([e.s, e.y, f.s, f.y].getD 0 0) ([e.s, e.y, f.s, f.y].getD 1 0) ([e.s, e.y, f.s, f.y].getD 2 0) ([e.s, e.y, f.s, f.y].getD 3 0) ≤ wc (r2 r e.k f.k ([e.s, e.y, f.s, f.y].getD 0 0) ([e.s, e.y, f.s, f.y].getD 1 0) ([e.s, e.y, f.s, f.y].getD 2 0) ([e.s, e.y, f.s, f.y].getD 3 0))
  --> ⊢ … = Psi (nd n 0) (nd n 1) r e.k f.k (nd n 5) (nd n 6) ([e.s, e.y, f.s, f.y].getD 0 0) ([e.s, e.y, f.s, f.y].getD 1 0) ([e.s, e.y, f.s, f.y].getD 2 0) ([e.s, e.y, f.s, f.y].getD 3 0)
  obtain R | ⟨a, b, c⟩ := R; /-> R : nd n 0 = e.t ∧ nd n 1 = f.t ∧ nd n 5 = a ∧ nd n 6 = b -/ · simp [R]
  --> ha : a✝ < f.t / 2 + 1;  hb : b✝ < e.t / 2 + 1;  a : wo r = 19;  b : wo (288 - r) = 19
  --> c : ∀ x < 15, ∀ z < 15, Ms (nd n 0) (nd n 1) r x z = Ms e.t f.t r x z
  --> ⊢ Psi e.t f.t r e.k f.k a✝ b✝ e.s e.y f.s f.y = …
  simp [Psi, a, b, alf_eq, ac, fBf_eq, BF_congr c]
lemma job_le {n s y} (h : n < nJ) (hs : I01 s) (hy : I01 y) : jmid n - 2 * jrad n - 1e-9 ≤ JV (jc n) (jm n) 0 (phi n) s y + Vm s y := by
  have e (s y) : PE 10 (jl n) s y = Dv 10 (phi n) s y + ∑ w ∈ range 19, ub (jc n) (jm n) w * PE 7 (al (jc n - 63) w 0) s y := by
    rw [PE_sum, Dv, PD, PD, PE_T _ _ y s]; simp only [PE, jl, add_mul, sum_add_distrib]; congr 1
    --> ⊢ ∑ x ∈ range 10, (∑ x_1 ∈ range 10, (if x_1 < 7 ∧ x < 7 then ∑ w ∈ range 19, ↑(ub (jc n) (jm n) w) * al (jc n - 63) w 0 x_1 x else 0) * s ^ x_1) * y ^ x = ∑ x ∈ range 7, (∑ x_1 ∈ range 7, (∑ i ∈ range 19, ↑(ub (jc n) (jm n) i) * al (jc n - 63) i 0 x_1 x) * s ^ x_1) * y ^ x
    generalize range 19 = R; /-> R : Finset ℕ  ⊢ ∑ x ∈ range 10, (∑ x_1 ∈ range 10, (if x_1 < 7 ∧ x < 7 then ∑ w ∈ R, … else 0) * s ^ x_1) * y ^ x = ∑ x ∈ range 7, (∑ x_1 ∈ range 7, (∑ i ∈ R, …) * s ^ x_1) * y ^ x -/ simp [sum_range_succ]
  have := node2 (fun s y => JV (jc n) (jm n) 0 (phi n) s y + Vp s y - jmid n) (fun _ => by simp only [JV, Dv, PD, BF, Y3, FV, Vp, wt]; and_intros <;> deg) (jrad n) (fun i hi j hj => by
    --> i : ℕ;  hi : i < 61;  j : ℕ;  hj : j < 61
    --> ⊢ |JV (jc n) (jm n) 0 (phi n) (cn i) (cn j) + Vp (cn i) (cn j) - jmid n| ≤ jrad n
    have : |PE 10 (jl n) (cn i) (cn j) - qn (jc n) i j (PE 10 (phi n 0) (cn i) (cn j)) (PE 10 (phi n 1) (cn j) (cn i)) - jmid n| ≤ jrad n := if0 (sum0 (sum0 (F.j1 n h) hi) hj)
    refine le_of_eq_of_le (congrArg _ ?_) this
    --> ⊢ … = PE 10 (jl n) (cn i) (cn j) - qn (jc n) i j (PE 10 (phi n 0) (cn i) (cn j)) (PE 10 (phi n 1) (cn j) (cn i)) - jmid n
    have N (c x z) : N1 c i j x z = PE 13 (Nd c 0 x z) (cn i) (cn j) := rfl
    rw [e, JV]; generalize range 19 = R; simp [qn, NN, N, Vn, BF, sum_range_succ, Y3, FV]; ring) hs hy
  --> this : -(2 * jrad n) ≤ JV (jc n) (jm n) 0 (phi n) s y + Vp s y - jmid n
  obtain ⟨a, b⟩ := hs; obtain ⟨c, d⟩ := hy
  --> a : 0 ≤ s;  b : s ≤ 1;  c : 0 ≤ y;  d : y ≤ 1
  simp only [Vp, Vm] at this ⊢
  --> this : -(2 * jrad n) ≤ JV (jc n) (jm n) 0 (phi n) s y + -2 * 394e-4 * (wt (s + y) + wt (y - 2 * s) + wt (s - 2 * y)) - jmid n
  --> ⊢ jmid n - 2 * jrad n - 1e-9 ≤ JV (jc n) (jm n) 0 (phi n) s y + -2 * 394e-4 * (cos (2 * π / 3 * (s + y) + π / 4) + cos (2 * π / 3 * (y - 2 * s) + π / 4) + cos (2 * π / 3 * (s - 2 * y) + π / 4))
  linarith [wt_le (s+y) (by linarith) (by linarith), wt_le (y-2*s) (by linarith) (by linarith), wt_le (s-2*y) (by linarith) (by linarith)]
lemma job_all {t m k s y} (ht : t < 3) (hm : m < 262144) (hk : k < 3) (hs : I01 s) (hy : I01 y) : jb (ji t m k) ≤ JV (cl t m) m k (FF t m k) s y + Vm s y := by
  obtain ⟨a, b, c⟩ := F.j5 t ht m hm k hk
  --> a : ji t m k / 2 < nJ;  b : jc (ji t m k / 2) = pc (k + 3 * (ji t m k % 2)) (cl t m)
  --> c : ∀ w < 19, ub (jc (ji t m k / 2)) (jm (ji t m k / 2)) (pw (k + 3 * (ji t m k % 2)) w) = ub (cl t m) m w
  have P {g} (h : g < 6) (f f' : ℕ → ℝ) (e : ∀ w < 19, f (pw g w) = f' w) : ∑ w ∈ range 19, f w = ∑ w ∈ range 19, f' w := by
    have i : Set.InjOn (pw g) (range 19) := fun a x b y => ((F.j2 g h a (mem_range.1 x)).2 b (mem_range.1 y)).neg_resolve_left
    have m : Set.MapsTo (pw g) (range 19) (range 19) := fun a x => mem_range.2 (F.j2 g h a (mem_range.1 x)).1
    exact (sum_nbij _ m i (surjOn_of_injOn_of_card_le _ m i le_rfl) fun w h => (e w (mem_range.1 h)).symm).symm
  have A := F.j3 _ (cl_lt ht m) k hk; have N := F.j4 _ (cl_lt ht m) k hk
  --> A : ∀ w < 19, ∀ i < 7, ∀ j < 7, al (cl t m - 63) w k i j = al (pc k (cl t m) - 63) (pw k w) 0 i j ∧ al (cl t m - 63) w k i j = al (pc (k + 3) (cl t m) - 63) (pw (k + 3) w) 0 j i
  --> N : ∀ x < 3, ∀ z < 3, ∀ i < 13, ∀ j < 13, Nd (cl t m) k x z i j = Nd (pc k (cl t m)) 0 x z i j ∧ Nd (cl t m) k x z i j = Nd (pc (k + 3) (cl t m)) 0 ((3 - x) % 3) ((3 - z) % 3) j i
  rw [show FF t m k = fun e => phi (ji t m k / 2) ((e + ji t m k % 2) % 2) from funext₃ fun e i j => FF.eq_1 t m k e i j]
  --> ⊢ jb (ji t m k) ≤ JV (cl t m) m k (fun e => phi (ji t m k / 2) ((e + ji t m k % 2) % 2)) s y + Vm s y
  obtain ⟨n, hn⟩ : ∃ n, ji t m k = n := ⟨_, rfl⟩
  rw [hn] at a b c ⊢; clear hn
  --> c : ∀ w < 19, ub (jc (n / 2)) (jm (n / 2)) (pw (k + 3 * (n % 2)) w) = ub (cl t m) m w
  --> b : jc (n / 2) = pc (k + 3 * (n % 2)) (cl t m);  a : n / 2 < nJ
  --> ⊢ jb n ≤ JV (cl t m) m k (fun e => phi (n / 2) ((e + n % 2) % 2)) s y + Vm s y
  have J {s y} := @job_le F _ s y a
  --> J : ∀ {s y : ℝ}, I01 s → I01 y → jmid (n / 2) - 2 * jrad (n / 2) - 1e-9 ≤ JV (jc (n / 2)) (jm (n / 2)) 0 (phi (n / 2)) s y + Vm s y
  obtain ⟨u, hu⟩ : ∃ u, phi (n/2) = u := ⟨_, rfl⟩
  rw [hu] at J ⊢
  --> J : ∀ {s y : ℝ}, I01 s → I01 y → … ≤ JV (jc (n / 2)) (jm (n / 2)) 0 u s y + Vm s y
  --> ⊢ jb n ≤ JV (cl t m) m k (fun e => u ((e + n % 2) % 2)) s y + Vm s y
  unfold JV at J ⊢
  --> J : ∀ {s y : ℝ}, I01 s → I01 y → … ≤ Dv 10 u s y + ∑ w ∈ range 19, ↑(ub (jc (n / 2)) (jm (n / 2)) w) * PE 7 (al (jc (n / 2) - 63) w 0) s y - BF 3 (fun x z => PE 13 (Nd (jc (n / 2)) 0 x z) s y) (Y3 (FV 10 u s y)) (Y3 (FV 10 u s y)) + Vm s y
  --> ⊢ jb n ≤ Dv 10 (fun e => u ((e + n % 2) % 2)) s y + ∑ w ∈ range 19, ↑(ub (cl t m) m w) * PE 7 (al (cl t m - 63) w k) s y - BF 3 (fun x z => PE 13 (Nd (cl t m) k x z) s y) (Y3 (FV 10 (fun e => u ((e + n % 2) % 2)) s y)) (Y3 (FV 10 (fun e => u ((e + n % 2) % 2)) s y)) + Vm s y
  obtain ⟨Nq, hq⟩ : ∃ u, Nd = u := ⟨_, rfl⟩
  rw [hq] at J N ⊢
  --> N : ∀ x < 3, ∀ z < 3, ∀ i < 13, ∀ j < 13, Nq (cl t m) k x z i j = Nq (pc k (cl t m)) 0 x z i j ∧ Nq (cl t m) k x z i j = Nq (pc (k + 3) (cl t m)) 0 ((3 - x) % 3) ((3 - z) % 3) j i
  --> J : ∀ {s y : ℝ}, I01 s → I01 y → … ≤ … - BF 3 (fun x z => PE 13 (Nq (jc (n / 2)) 0 x z) s y) (Y3 (FV 10 u s y)) (Y3 (FV 10 u s y)) + Vm s y
  --> ⊢ jb n ≤ … - BF 3 (fun x z => PE 13 (Nq (cl t m) k x z) s y) … … + Vm s y
  obtain h | h := Nat.mod_two_eq_zero_or_one n <;> simp only [h, mul_zero, add_zero, mul_one] at b c ⊢
  --> h : n % 2 = 0;  b : jc (n / 2) = pc k (cl t m)
  --> c : ∀ w < 19, ub (jc (n / 2)) (jm (n / 2)) (pw k w) = ub (cl t m) m w
  --> ⊢ jb n ≤ Dv 10 (fun e => u (e % 2)) s y + … - BF 3 … (Y3 (FV 10 (fun e => u (e % 2)) s y)) (Y3 (FV 10 (fun e => u (e % 2)) s y)) + Vm s y
  · refine (J hs hy).trans_eq ?_
    --> ⊢ Dv 10 u s y + ∑ w ∈ range 19, ↑(ub (jc (n / 2)) (jm (n / 2)) w) * PE 7 (al (jc (n / 2) - 63) w 0) s y - BF 3 (fun x z => PE 13 (Nq (jc (n / 2)) 0 x z) s y) (Y3 (FV 10 u s y)) (Y3 (FV 10 u s y)) + Vm s y = …
    congrm ?_ + ?_ - ?_ + _
    --> ⊢ Dv 10 u s y = Dv 10 (fun e => u (e % 2)) s y
    · rfl
    --> ⊢ ∑ w ∈ range 19, ↑(ub (jc (n / 2)) (jm (n / 2)) w) * PE 7 (al (jc (n / 2) - 63) w 0) s y = ∑ w ∈ range 19, ↑(ub (cl t m) m w) * PE 7 (al (cl t m - 63) w k) s y
    · exact P (g := k) (by omega) _ _ fun w h => by rw [c w h, b, PE_congr fun i x j y => (A w h i x j y).1]
    --> ⊢ BF 3 (fun x z => PE 13 (Nq (jc (n / 2)) 0 x z) s y) (Y3 (FV 10 u s y)) (Y3 (FV 10 u s y)) = BF 3 (fun x z => PE 13 (Nq (cl t m) k x z) s y) (Y3 (FV 10 (fun e => u (e % 2)) s y)) (Y3 (FV 10 (fun e => u (e % 2)) s y))
    · rw [b, BF_congr fun x a z b => congrFun₂ (PE_congr fun i c j d => (N x a z b i c j d).1) s y]; /-> ⊢ BF 3 (fun x z => PE 13 (Nq (pc k (cl t m)) 0 x z) s y) (Y3 (FV 10 u s y)) (Y3 (FV 10 u s y)) = BF 3 (fun x z => PE 13 (Nq (pc k (cl t m)) 0 x z) s y) … … -/ rfl
  --> h : n % 2 = 1;  b : jc (n / 2) = pc (k + 3) (cl t m)
  --> c : ∀ w < 19, ub (jc (n / 2)) (jm (n / 2)) (pw (k + 3) w) = ub (cl t m) m w
  --> ⊢ jb n ≤ Dv 10 (fun e => u ((e + 1) % 2)) s y + … - BF 3 … (Y3 (FV 10 (fun e => u ((e + 1) % 2)) s y)) (Y3 (FV 10 (fun e => u ((e + 1) % 2)) s y)) + Vm s y
  · refine (J hy hs).trans_eq ?_
    --> ⊢ Dv 10 u y s + ∑ w ∈ range 19, ↑(ub (jc (n / 2)) (jm (n / 2)) w) * PE 7 (al (jc (n / 2) - 63) w 0) y s - BF 3 (fun x z => PE 13 (Nq (jc (n / 2)) 0 x z) y s) (Y3 (FV 10 u y s)) (Y3 (FV 10 u y s)) + Vm y s = …
    congrm ?_ + ?_ - ?_ + ?_
    --> ⊢ Dv 10 u y s = Dv 10 (fun e => u ((e + 1) % 2)) s y
    · exact add_comm ..
    --> ⊢ ∑ w ∈ range 19, ↑(ub (jc (n / 2)) (jm (n / 2)) w) * PE 7 (al (jc (n / 2) - 63) w 0) y s = ∑ w ∈ range 19, ↑(ub (cl t m) m w) * PE 7 (al (cl t m - 63) w k) s y
    · exact P (g := k+3) (by omega) _ _ fun w h => by rw [c w h, b, PE_congr fun i x j y => (A w h i x j y).2, PE_T]
    --> ⊢ BF 3 (fun x z => PE 13 (Nq (jc (n / 2)) 0 x z) y s) (Y3 (FV 10 u y s)) (Y3 (FV 10 u y s)) = BF 3 (fun x z => PE 13 (Nq (cl t m) k x z) s y) (Y3 (FV 10 (fun e => u ((e + 1) % 2)) s y)) (Y3 (FV 10 (fun e => u ((e + 1) % 2)) s y))
    · rw [b, BF_congr fun x a z b => (congrFun₂ (PE_congr fun i c j d => (N x a z b i c j d).2) s y).trans (PE_T ..)]
      --> ⊢ BF 3 (fun x z => PE 13 (Nq (pc (k + 3) (cl t m)) 0 x z) y s) (Y3 (FV 10 u y s)) (Y3 (FV 10 u y s)) = BF 3 (fun x z => PE 13 (fun i j => Nq (pc (k + 3) (cl t m)) 0 ((3 - x) % 3) ((3 - z) % 3) i j) y s) … …
      simp [BF, sum_range_succ, Y3, FV]; ring
    --> ⊢ Vm y s = Vm s y
    · unfold Vm; /-> ⊢ -2 * 394e-4 * (cos (2 * π / 3 * (y + s) + π / 4) + cos (2 * π / 3 * (s - 2 * y) + π / 4) + cos (2 * π / 3 * (y - 2 * s) + π / 4)) = -2 * 394e-4 * (cos (2 * π / 3 * (s + y) + π / 4) + cos (2 * π / 3 * (y - 2 * s) + π / 4) + cos (2 * π / 3 * (s - 2 * y) + π / 4)) -/ ring_nf
lemma lfe_le {k s y} (hk : k < 3) (hs : I01 s) (hy : I01 y) : lfe k s y ≤ par 3 := by
  refine sub_nonneg.1 (bern2 F (d := 4) (by simp) one_pos hs one_pos hy (fun s y => par 3 - lfe k s y) (fun _ => ?_) (fun _ => ?_) (F.b2 k hk)) <;> simp only [lfe, ff_eq] <;> deg
lemma one {e : El} (h : e.ok) (p) : bb e.t e.m + par 0 - lfe e.k e.s e.y + GG 0 e.t e.t (e.Z p) (e.Z p) / 2 + 1e-9 * ∑ a ∈ range 45, e.Z p a ^ 2 +
    ∑ w ∈ range 19, (us (cl e.t e.m) w * e.cost p w - bo e.t e.m w * alf e.t w e.k e.s e.y) ≤ e.loc p := by
  obtain ⟨ht, hm, hk, hs, hy⟩ := h
  --> ht : e.t < 3;  hm : e.m < 262144;  hk : e.k < 3;  hs : I01 e.s;  hy : I01 e.y
  have a := job_all F ht hm hk hs hy
  --> a : jb (ji e.t e.m e.k) ≤ JV (cl e.t e.m) e.m e.k (FF e.t e.m e.k) e.s e.y + Vm e.s e.y
  let Y := Y3 fun x => if x < 2 then e.Φ x else p (x-2) + 2 * e.Φ (x-2)
  have b := Mx_psd F (cl_lt ht e.m) hk hs hy Y
  --> b : 0 ≤ BF 5 (Mx (cl e.t e.m) e.k e.s e.y) Y Y
  have z (a) (h : a ∈ range 45) : e.Z p a = ∑ x ∈ range 5, Y x * Zm (cl e.t e.m) e.k e.s e.y x a := by
    rw [mem_range] at h
    --> h : a < 45
    obtain h | h | h : (a < 15 ∧ a < 30) ∨ (¬a < 15 ∧ a < 30 ∧ a%15 = a-15) ∨ (¬a < 15 ∧ ¬a < 30 ∧ a%15 = a-30) := by omega
    all_goals simp [sum_range_succ, Y, Y3, Zm, El.Z, El.z, El.f, El.g, El.d, DV, BF, Me, h]; try ring
  have c : BF 45 (Dc (cl e.t e.m)) (e.Z p) (e.Z p) = BF 5 (fun x z => ∑ a ∈ range 45, Zm (cl e.t e.m) e.k e.s e.y x a * ∑ b ∈ range 45, Dc (cl e.t e.m) a b * Zm (cl e.t e.m) e.k e.s e.y z b) Y Y := by
    simp only [BF, mul_sum, sum_mul, sum_comm (s := range 5) (t := range 45)]
    --> ⊢ ∑ a ∈ range 45, ∑ b ∈ range 45, e.Z p a * Dc (cl e.t e.m) a b * e.Z p b = ∑ x ∈ range 45, ∑ y ∈ range 45, ∑ x_1 ∈ range 5, ∑ x_2 ∈ range 5, Y x_1 * (Zm (cl e.t e.m) e.k e.s e.y x_1 x * (Dc (cl e.t e.m) x y * Zm (cl e.t e.m) e.k e.s e.y x_2 y)) * Y x_2
    refine sum_congr rfl fun a x => sum_congr rfl fun b y => ?_
    --> a : ℕ;  x : a ∈ range 45;  b : ℕ;  y : b ∈ range 45
    --> ⊢ … = ∑ x ∈ range 5, ∑ x_1 ∈ range 5, Y x * (Zm (cl e.t e.m) e.k e.s e.y x a * (Dc (cl e.t e.m) a b * Zm (cl e.t e.m) e.k e.s e.y x_1 b)) * Y x_1
    rw [z a x, z b y, sum_mul, sum_mul_sum]; /-> ⊢ ∑ i ∈ range 5, ∑ j ∈ range 5, Y i * Zm (cl e.t e.m) e.k e.s e.y i a * Dc (cl e.t e.m) a b * (Y j * Zm (cl e.t e.m) e.k e.s e.y j b) = … -/ exact sum_congr rfl fun _ _ => sum_congr rfl fun _ _ => by ring
  have d : BF 45 (fun a b => if a = b then 1e-9 else 0) (e.Z p) (e.Z p) = 1e-9 * ∑ a ∈ range 45, e.Z p a ^ 2 := by
    rw [mul_sum]; refine sum_congr rfl fun a h => ?_; simp [mem_range.1 h]; /-> a : ℕ;  h : a ∈ range 45  ⊢ e.Z p a * 1e-9 * e.Z p a = 1e-9 * e.Z p a ^ 2 -/ ring
  conv_lhs at c => unfold Dc; rw [BF_add, BF_div, BF_add, ← BF_sum, d]
  --> c : (BF 45 (Gt (cl e.t e.m - 63) (cl e.t e.m - 63) 144) (e.Z p) (e.Z p) + ∑ i ∈ range 19, us (cl e.t e.m) i * BF 45 (Dd i) (e.Z p) (e.Z p)) / 2 + 1e-9 * ∑ a ∈ range 45, e.Z p a ^ 2 = …
  have f : ∑ w ∈ range 19, bo e.t e.m w * alf e.t w e.k e.s e.y = ∑ w ∈ range 19, ((if 0 < e.t ∧ 6 ≤ w ∧ w < 18 then bo e.t e.m w * ka e.t w else 0) + ub (cl e.t e.m) e.m w * PE 7 (al e.t w e.k) e.s e.y) :=
    sum_congr rfl fun w h => by simp only [alf_eq, ub, cl_t, (mem_range.1 h).ne, if_false]; /-> w : ℕ;  h : w ∈ range 19  ⊢ (↑(bo e.t e.m w) * if 0 < e.t ∧ 6 ≤ w ∧ w < 18 then ka e.t w else PE 7 (al e.t w e.k) e.s e.y) = (if 0 < e.t ∧ 6 ≤ w ∧ w < 18 then ↑(bo e.t e.m w) * ka e.t w else 0) + ↑(if 0 < e.t ∧ 6 ≤ w ∧ w < 18 then 0 else bo e.t e.m w) * PE 7 (al e.t w e.k) e.s e.y -/ split_ifs <;> simp
  replace a := le_trans (a := min (jb (ji e.t e.m 0)) (min (jb (ji e.t e.m 1)) (jb (ji e.t e.m 2)))) (by clear * - hk; interval_cases e.k <;> simp) a
  --> a : min (jb (ji e.t e.m 0)) (min (jb (ji e.t e.m 1)) (jb (ji e.t e.m 2))) ≤ …
  rw [GG, ← off0, ex_off (by simp), sum_sub_distrib, f, bb, El.loc, DV]
  simp only [El.cost, mul_add, sum_add_distrib, ← mul_div_assoc, ← sum_div, BF_sum 2]
  rw [JV] at a; unfold Mx Cc at b; simp only [cl_t] at a c
  --> a : … ≤ Dv 10 (FF e.t e.m e.k) e.s e.y + ∑ x ∈ range 19, ↑(ub (cl e.t e.m) e.m x) * PE 7 (al e.t x e.k) e.s e.y - BF 3 (fun x z => PE 13 (Nd (cl e.t e.m) e.k x z) e.s e.y) (Y3 (FV 10 (FF e.t e.m e.k) e.s e.y)) (Y3 (FV 10 (FF e.t e.m e.k) e.s e.y)) + Vm e.s e.y
  --> c : (BF 45 (Gt e.t e.t 144) (e.Z p) (e.Z p) + …) / 2 + 1e-9 * ∑ a ∈ range 45, e.Z p a ^ 2 = …
  --> ⊢ (long)
  clear z d f
  generalize range 19 = R at *; generalize range 45 = S at *
  --> R : Finset ℕ;  a : … ≤ Dv 10 (FF e.t e.m e.k) e.s e.y + ∑ x ∈ R, … - … + Vm e.s e.y;  S : Finset ℕ
  --> c : (… + ∑ i ∈ R, …) / 2 + 1e-9 * ∑ a ∈ S, e.Z p a ^ 2 = BF 5 (fun x z => ∑ a ∈ S, Zm (cl e.t e.m) e.k e.s e.y x a * ∑ b ∈ S, …) Y Y
  --> ⊢ (long)
  generalize min (jb (ji e.t e.m 0)) _ = m at *
  --> m : ℝ
  --> a : m ≤ Dv 10 (FF e.t e.m e.k) e.s e.y + ∑ x ∈ R, ↑(ub (cl e.t e.m) e.m x) * PE 7 (al e.t x e.k) e.s e.y - BF 3 (fun x z => PE 13 (Nd (cl e.t e.m) e.k x z) e.s e.y) (Y3 (FV 10 (FF e.t e.m e.k) e.s e.y)) (Y3 (FV 10 (FF e.t e.m e.k) e.s e.y)) + Vm e.s e.y
  --> ⊢ (long)
  simp [BF.eq_1 2, BF.eq_1 3, BF.eq_1 5, sum_range_succ, Y, Y3, Me, El.q, El.Φ] at a b c ⊢
  linarith
end Lo
end
end

section
open MeasureTheory Real Filter Topology Finset Numerics
noncomputable section
namespace Lo
abbrev Tile := C2 × Fin 3
def mk2 (X Y : ℝ) : Space := !₂[(X+Y) * (10.85*√3) / 6, (Y-X) * 10.85 / 2]
def pos (T : Tile) (u : ℝ × ℝ) := mk2 (2*T.1.1 + T.1.2 + px T.2 u.1 u.2) (T.1.1 + 2*T.1.2 + py T.2 u.1 u.2)
def ea (k : ℕ) := mk2 (px k 1 0) (py k 1 0)
def eb (k : ℕ) := mk2 (px k 0 1) (py k 0 1)
def XX (x : Space) (e : ℝ) := x 0 * 3 / (10.85*√3) + e * x 1 / 10.85
def ls (T : Tile) (x : Space) : ℝ × ℝ := (px ((3-T.2.val)%3) (XX x (-1) - (2*T.1.1+T.1.2)) (XX x 1 - (T.1.1+2*T.1.2)), py ((3-T.2.val)%3) (XX x (-1) - (2*T.1.1+T.1.2)) (XX x 1 - (T.1.1+2*T.1.2)))
lemma XX_mk (X Y) : XX (mk2 X Y) (-1) = X ∧ XX (mk2 X Y) 1 = Y := by simp [XX, mk2]; /-> ⊢ (X + Y) * (10.85 * √3) / 6 * 3 / (10.85 * √3) + -((Y - X) * 10.85 / 2) / 10.85 = X ∧ (X + Y) * (10.85 * √3) / 6 * 3 / (10.85 * √3) + (Y - X) * 10.85 / 2 / 10.85 = Y -/ constructor <;> field_simp <;> ring
@[simp] lemma ls_pos (T u) : ls T (pos T u) = u := by
  obtain ⟨c, k⟩ := T; /-> c : C2;  k : Fin 3  ⊢ ls (c, k) (pos (c, k) u) = u -/ fin_cases k <;> simp [ls, pos, XX_mk, px, py]
@[simp] lemma pos_ls (T x) : pos T (ls T x) = x := by
  obtain ⟨c, k⟩ := T; ext i; /-> c : C2;  k : Fin 3;  i : Fin 2  ⊢ (pos (c, k) (ls (c, k) x)).ofLp i = x.ofLp i -/ fin_cases k <;> fin_cases i <;> simp [ls, pos, XX, mk2, px, py] <;> field_simp <;> ring
lemma pos_eq (T u) : pos T u = pos T 0 + u.1 • ea T.2 + u.2 • eb T.2 := by
  obtain ⟨c, k⟩ := T; ext i; /-> c : C2;  k : Fin 3;  i : Fin 2  ⊢ (pos (c, k) u).ofLp i = (pos (c, k) 0 + u.1 • ea ↑(c, k).2 + u.2 • eb ↑(c, k).2).ofLp i -/ fin_cases k <;> fin_cases i <;> simp [ea, eb, pos, mk2, px, py] <;> ring
@[fun_prop] lemma pos_c (T) : Continuous (pos T) := by rw [funext (pos_eq T)]; /-> ⊢ Continuous fun x => pos T 0 + x.1 • ea ↑T.2 + x.2 • eb ↑T.2 -/ fun_prop
@[fun_prop] lemma ls_c (T) : Continuous (ls T) := by unfold ls px py XX; split_ifs <;> fun_prop
def Sq : Set (ℝ × ℝ) := Set.Icc 0 1 ×ˢ Set.Icc 0 1
lemma tile_ex (x) : ∃ T, ls T x ∈ Sq := by
  simp only [ls]; generalize XX x (-1) = X; generalize XX x 1 = Y
  --> X Y : ℝ
  --> ⊢ ∃ T, (px ((3 - ↑T.2) % 3) (X - (2 * ↑T.1.1 + ↑T.1.2)) (Y - (↑T.1.1 + 2 * ↑T.1.2)), py ((3 - ↑T.2) % 3) (X - (2 * ↑T.1.1 + ↑T.1.2)) (Y - (↑T.1.1 + 2 * ↑T.1.2))) ∈ Sq
  have a := Int.floor_le X; have b := Int.lt_floor_add_one X; have c := Int.floor_le Y; have d := Int.lt_floor_add_one Y
  --> a : ↑⌊X⌋ ≤ X;  b : X < ↑⌊X⌋ + 1;  c : ↑⌊Y⌋ ≤ Y;  d : Y < ↑⌊Y⌋ + 1
  generalize ⌊X⌋ = m at *; generalize ⌊Y⌋ = n at *
  --> m : ℤ;  a : ↑m ≤ X;  b : X < ↑m + 1;  n : ℤ;  c : ↑n ≤ Y;  d : Y < ↑n + 1
  obtain ⟨q, h⟩ : ∃ q, n = 3*q-m ∨ n = 3*q-m-1 ∨ n = 3*q-m-2 := ⟨(m+n+2)/3, by omega⟩
  obtain rfl | rfl | rfl := h
  --> c : ↑(3 * q - m) ≤ Y;  d : Y < ↑(3 * q - m) + 1
  on_goal 1 => use ((m-q, 2*q-m), 0)
  on_goal 2 => obtain h | h := le_total (X-m) (Y-(3*q-m-1))
  on_goal 2 => use ((m-q, 2*q-m), 2)
  on_goal 3 => use ((m+1-q, 2*q-m-1), 1)
  on_goal 4 => obtain h | h := le_total (X-m) (Y-(3*q-m-2))
  on_goal 4 => use ((m+1-q, 2*q-m-1), 1)
  on_goal 5 => use ((m+1-q, 2*q-m-1), 2)
  --> ⊢ (px ((3 - ↑((m - q, 2 * q - m), 0).2) % 3) (X - (2 * ↑((m - q, 2 * q - m), 0).1.1 + ↑((m - q, 2 * q - m), 0).1.2)) (Y - (↑((m - q, 2 * q - m), 0).1.1 + 2 * ↑((m - q, 2 * q - m), 0).1.2)), py ((3 - ↑((m - q, 2 * q - m), 0).2) % 3) (X - (2 * ↑((m - q, 2 * q - m), 0).1.1 + ↑((m - q, 2 * q - m), 0).1.2)) (Y - (↑((m - q, 2 * q - m), 0).1.1 + 2 * ↑((m - q, 2 * q - m), 0).1.2))) ∈ Sq
  all_goals push_cast at c d; refine ⟨⟨?_, ?_⟩, ?_, ?_⟩ <;> simp [px, py] <;> linarith
set_option maxHeartbeats 2000000 in
lemma tile_un (T U : Tile) (u) (h : u ∈ Set.Ioo (0:ℝ) 1 ×ˢ Set.Ioo (0:ℝ) 1) (e : ls U (pos T u) ∈ Sq) : U = T := by
  obtain ⟨⟨i, j⟩, k⟩ := T; obtain ⟨⟨m, n⟩, l⟩ := U
  --> k : Fin 3;  i j : ℤ;  l : Fin 3;  m n : ℤ;  e : ls ((m, n), l) (pos ((i, j), k) u) ∈ Sq
  --> ⊢ ((m, n), l) = ((i, j), k)
  obtain ⟨m, rfl⟩ := add_left_surjective i m; obtain ⟨n, rfl⟩ := add_left_surjective j n
  --> e : ls (((fun x => i + x) m, (fun x => j + x) n), l) (pos ((i, j), k) u) ∈ Sq
  --> ⊢ (((fun x => i + x) m, (fun x => j + x) n), l) = ((i, j), k)
  obtain ⟨⟨a, b⟩, c, d⟩ := h; obtain ⟨⟨e, f⟩, g, h⟩ := e
  --> a : 0 < u.1;  b : u.1 < 1;  c : 0 < u.2;  d : u.2 < 1
  --> e : 0 ≤ (ls (((fun x => i + x) m, (fun x => j + x) n), l) (pos ((i, j), k) u)).1
  --> f : (ls (((fun x => i + x) m, (fun x => j + x) n), l) (pos ((i, j), k) u)).1 ≤ 1
  --> g : 0 ≤ (ls (((fun x => i + x) m, (fun x => j + x) n), l) (pos ((i, j), k) u)).2
  --> h : (ls (((fun x => i + x) m, (fun x => j + x) n), l) (pos ((i, j), k) u)).2 ≤ 1
  simp only [ls, pos, XX_mk] at e f g h
  --> e : 0 ≤ px ((3 - ↑l) % 3) (2 * ↑i + ↑j + px (↑k) u.1 u.2 - (2 * ↑(i + m) + ↑(j + n))) (↑i + 2 * ↑j + py (↑k) u.1 u.2 - (↑(i + m) + 2 * ↑(j + n)))
  --> f : px ((3 - ↑l) % 3) (2 * ↑i + ↑j + px (↑k) u.1 u.2 - (2 * ↑(i + m) + ↑(j + n))) (↑i + 2 * ↑j + py (↑k) u.1 u.2 - (↑(i + m) + 2 * ↑(j + n))) ≤ 1
  --> g : 0 ≤ py ((3 - ↑l) % 3) (2 * ↑i + ↑j + px (↑k) u.1 u.2 - (2 * ↑(i + m) + ↑(j + n))) (↑i + 2 * ↑j + py (↑k) u.1 u.2 - (↑(i + m) + 2 * ↑(j + n)))
  --> h : py ((3 - ↑l) % 3) (2 * ↑i + ↑j + px (↑k) u.1 u.2 - (2 * ↑(i + m) + ↑(j + n))) (↑i + 2 * ↑j + py (↑k) u.1 u.2 - (↑(i + m) + 2 * ↑(j + n))) ≤ 1
  fin_cases k <;> fin_cases l <;> simp [px, py] at e f g h ⊢ <;>
  · obtain ⟨_, _, _, _⟩ : -2 < m ∧ m < 2 ∧ -2 < n ∧ n < 2 := by rify; and_intros <;> linarith
    interval_cases m <;> push_cast at e f g h <;> first | (exfalso; linarith) | (interval_cases n <;> push_cast at e f g h <;> first | trivial | (exfalso; linarith))
attribute [irreducible] ls
lemma tile_m : ∃ f : Space → Tile, Measurable f ∧ ∀ x, ls (f x) x ∈ Sq := by
  classical
  obtain ⟨g, hg⟩ := exists_surjective_nat Tile
  --> g : ℕ → Tile;  hg : Function.Surjective g
  have e (x) := hg.exists.1 (tile_ex x)
  --> e : ∀ (x : Space), ∃ x_1, ls (g x_1) x ∈ Sq
  exact ⟨fun x => g (Nat.find (e x)), measurable_from_nat.comp (measurable_find e fun _ => (measurableSet_Icc.prod measurableSet_Icc).preimage (ls_c _).measurable), fun x => Nat.find_spec (e x)⟩
def tl := tile_m.choose
lemma tl_m : Measurable tl := tile_m.choose_spec.1
lemma tl_sq (x) : ls (tl x) x ∈ Sq := tile_m.choose_spec.2 x
lemma pos_Ei (T u) (h : u ∈ Sq) : |3 * Ei (pos T u) 0 - (2*T.1.1+T.1.2)| ≤ 2 ∧ |3 * Ei (pos T u) 1 - (T.1.2-T.1.1)| ≤ 2 := by
  have e (X Y) : mk2 X Y = Em ![X/3, (Y-X)/3] := by ext i; /-> i : Fin 2  ⊢ (mk2 X Y).ofLp i = (Em ![X / 3, (Y - X) / 3]).ofLp i -/ fin_cases i <;> simp [mk2, Em0, Em1] <;> ring
  obtain ⟨⟨a, b⟩, c, d⟩ := h
  --> a : 0 ≤ u.1;  b : u.1 ≤ 1;  c : 0 ≤ u.2;  d : u.2 ≤ 1
  simp [pos, e, abs_le, px, py]; split_ifs <;> and_intros <;> linarith
lemma tile_fin {K : Set Space} (h : IsCompact K) : ∃ S : Finset Tile, ∀ T, ∀ u ∈ Sq, pos T u ∈ K → T ∈ S := by
  obtain ⟨R, hR⟩ := h.isBounded.exists_norm_le
  --> R : ℝ;  hR : ∀ x ∈ K, ‖x‖ ≤ R
  obtain ⟨n, hn⟩ := exists_int_gt (3*R+2)
  --> n : ℤ;  hn : 3 * R + 2 < ↑n
  refine ⟨(Icc (-n) n ×ˢ Icc (-n) n) ×ˢ univ, fun T u a b => ?_⟩
  --> T : Tile;  u : ℝ × ℝ;  a : u ∈ Sq;  b : pos T u ∈ K  ⊢ T ∈ (Icc (-n) n ×ˢ Icc (-n) n) ×ˢ univ
  have c (k) := abs_le.1 ((Ei_le _ k).trans (hR _ b))
  --> c : ∀ (k : Fin 2), -R ≤ Ei (pos T u) k ∧ Ei (pos T u) k ≤ R
  have d := pos_Ei T u a; simp only [abs_le] at d
  --> d : (-2 ≤ 3 * Ei (pos T u) 0 - (2 * ↑T.1.1 + ↑T.1.2) ∧ 3 * Ei (pos T u) 0 - (2 * ↑T.1.1 + ↑T.1.2) ≤ 2) ∧ -2 ≤ 3 * Ei (pos T u) 1 - (↑T.1.2 - ↑T.1.1) ∧ 3 * Ei (pos T u) 1 - (↑T.1.2 - ↑T.1.1) ≤ 2
  simp only [mem_product, mem_Icc, mem_univ, and_true]; rify; /-> ⊢ (-↑n ≤ ↑T.1.1 ∧ ↑T.1.1 ≤ ↑n) ∧ -↑n ≤ ↑T.1.2 ∧ ↑T.1.2 ≤ ↑n -/ and_intros <;> linarith [c 0, c 1]
lemma pos_int (T) (f : Space → ℝ) (hf : Measurable f) : ∫ u, f (pos T u) = 9 * rho * ∫ x, f x := by
  let M : Matrix (Fin 2) (Fin 2) ℝ := !![ea T.2 0, eb T.2 0; ea T.2 1, eb T.2 1]
  have d : M.det = (9 * rho)⁻¹ := by simp [M, rho, ea, eb, mk2, px, py]; split_ifs <;> ring
  have e (s) : pos T (MeasurableEquiv.finTwoArrow s) = pos T 0 + WithLp.toLp 2 (Matrix.toLin' M s) := by
    rw [pos_eq]; ext k; /-> k : Fin 2  ⊢ (pos T 0 + (MeasurableEquiv.finTwoArrow s).1 • ea ↑T.2 + (MeasurableEquiv.finTwoArrow s).2 • eb ↑T.2).ofLp k = (pos T 0 + WithLp.toLp 2 ((Matrix.toLin' M) s)).ofLp k -/ fin_cases k <;> simp [M, Matrix.vecHead, Matrix.vecTail] <;> ring
  rw [← integral_add_left_eq_self f (pos T 0), ← (PiLp.volume_preserving_toLp (Fin 2)).integral_comp (MeasurableEquiv.toLp 2 _).measurableEmbedding, ← (volume_preserving_finTwoArrow ℝ).integral_comp']
  --> ⊢ ∫ (x : Fin 2 → ℝ), f (pos T (MeasurableEquiv.finTwoArrow x)) = 9 * rho * ∫ (x : Fin 2 → ℝ), f (pos T 0 + WithLp.toLp 2 x) ∂volume
  simp only [e]
  --> ⊢ ∫ (x : Fin 2 → ℝ), f (pos T 0 + WithLp.toLp 2 ((Matrix.toLin' M) x)) = …
  rw [← integral_map (f := fun s => f (pos T 0 + WithLp.toLp 2 s)) (LinearMap.continuous_on_pi _).aemeasurable (Measurable.aestronglyMeasurable (by fun_prop)),
    map_matrix_volume_pi_eq_smul_volume_pi (by simp [d, rho_pos.ne'])]
  --> ⊢ ∫ (y : Fin 2 → ℝ), f (pos T 0 + WithLp.toLp 2 y) ∂ENNReal.ofReal |M.det⁻¹| • volume = …
  simp [d, abs_of_pos rho_pos, rho_pos.le]
lemma tile_sum (f : Tile → Space → ℝ) (c : ∀ T, Continuous (f T)) (I : Integrable fun x => f (tl x) x) : HasSum (fun T => ∫ u in Sq, f T (pos T u)) (9 * rho * ∫ x, f (tl x) x) := by
  have m (T) := tl_m (measurableSet_singleton T)
  --> m : ∀ (T : Tile), MeasurableSet (tl ⁻¹' {T})
  have := (hasSum_integral_iUnion m (pairwise_disjoint_fiber tl) I.integrableOn).mul_left (9*rho)
  --> this : HasSum (fun i => 9 * rho * ∫ (x : Space) in tl ⁻¹' {i}, f (tl x) x ∂volume) (9 * rho * ∫ (x : Space) in ⋃ n, tl ⁻¹' {n}, f (tl x) x ∂volume)
  rw [← Set.preimage_iUnion, Set.iUnion_of_singleton, Set.preimage_univ, setIntegral_univ] at this
  --> this : HasSum … (9 * rho * ∫ (x : Space), f (tl x) x ∂volume)
  refine this.congr_fun fun T => ?_
  --> T : Tile
  --> ⊢ ∫ (u : ℝ × ℝ) in Sq, f T (pos T u) = 9 * rho * ∫ (x : Space) in tl ⁻¹' {T}, f (tl x) x ∂volume
  rw [setIntegral_congr_fun (m T) (g := f T) fun x h => congrArg (f · x) h, ← integral_indicator (m T), ← pos_int T _ ((c T).measurable.indicator (m T)), ← integral_indicator (s := Sq) (measurableSet_Icc.prod measurableSet_Icc)]
  --> ⊢ ∫ (x : ℝ × ℝ), Sq.indicator (fun u => f T (pos T u)) x ∂volume = ∫ (u : ℝ × ℝ), (tl ⁻¹' {T}).indicator (f T) (pos T u)
  have : (Set.Ioo (0:ℝ) 1 ×ˢ Set.Ioo (0:ℝ) 1 : Set (ℝ × ℝ)) =ᵐ[volume] Sq := Measure.set_prod_ae_eq Ioo_ae_eq_Icc Ioo_ae_eq_Icc
  refine integral_congr_ae (this.mem_iff.mono fun u h => ?_)
  --> u : ℝ × ℝ;  h : u ∈ Set.Ioo 0 1 ×ˢ Set.Ioo 0 1 ↔ u ∈ Sq
  --> ⊢ Sq.indicator (fun u => f T (pos T u)) u = (fun u => (tl ⁻¹' {T}).indicator (f T) (pos T u)) u
  have : tl (pos T u) = T ↔ u ∈ Sq := ⟨fun e => by simpa [e] using tl_sq (pos T u), fun e => tile_un _ _ u (h.2 e) (tl_sq _)⟩
  by_cases a : u ∈ Sq <;> simp [a, this]
@[fun_prop] lemma PE_c (n c) : Continuous fun p : ℝ × ℝ => PE n c p.1 p.2 := by unfold PE; /-> ⊢ Continuous fun p => ∑ j ∈ range n, (∑ i ∈ range n, c i j * p.1 ^ i) * p.2 ^ j -/ fun_prop
lemma PE_d (n c s y) : HasDerivAt (PE n c · y) (PD n c s y) s := by
  refine .fun_sum fun j _ => .mul_const ((HasDerivAt.fun_sum fun i _ => (hasDerivAt_pow i s).const_mul _).congr_deriv ?_) _
  --> j : ℕ;  x✝ : j ∈ range n
  --> ⊢ ∑ i ∈ range n, c i j * (↑i * s ^ (i - 1)) = ∑ i ∈ range n, (fun i j => if i + 1 < n then ↑(i + 1) * c (i + 1) j else 0) i j * s ^ i
  obtain _ | n := n; /-> x✝ : j ∈ range 0  ⊢ ∑ i ∈ range 0, c i j * (↑i * s ^ (i - 1)) = ∑ i ∈ range 0, (fun i j => if i + 1 < 0 then ↑(i + 1) * c (i + 1) j else 0) i j * s ^ i -/ · simp
  --> x✝ : j ∈ range (n + 1)
  --> ⊢ ∑ i ∈ range (n + 1), c i j * (↑i * s ^ (i - 1)) = ∑ i ∈ range (n + 1), (fun i j => if i + 1 < n + 1 then ↑(i + 1) * c (i + 1) j else 0) i j * s ^ i
  rw [sum_range_succ', sum_range_succ]; simp
  --> ⊢ ∑ x ∈ range n, c (x + 1) j * ((↑x + 1) * s ^ x) = ∑ x ∈ range n, if x < n then (↑x + 1) * c (x + 1) j * s ^ x else 0
  refine sum_congr rfl fun i h => ?_; simp [mem_range.1 h]; /-> i : ℕ;  h : i ∈ range n  ⊢ c (i + 1) j * ((↑i + 1) * s ^ i) = (↑i + 1) * c (i + 1) j * s ^ i -/ ring
lemma sq_int (n c) (φ : Space → ℝ) (d : ContDiff ℝ 1 φ) (P : ℝ × ℝ → Space) (hP : Continuous P) (a) (h : ∀ s y, HasDerivAt (fun s => P (s, y)) a s) :
    ∫ u in Sq, (PD n c u.1 u.2 * φ (P u) + PE n c u.1 u.2 * fderiv ℝ φ (P u) a) = (∫ y in Set.Icc 0 1, PE n c 1 y * φ (P (1, y))) - ∫ y in Set.Icc 0 1, PE n c 0 y * φ (P (0, y)) := by
  have := d.continuous; have := d.continuous_fderiv one_ne_zero
  --> this✝ : Continuous φ;  this : Continuous (fderiv ℝ φ)
  rw [Sq, Measure.volume_eq_prod, ← setIntegral_prod_swap, setIntegral_prod, ← integral_sub (Continuous.integrableOn_Icc (by fun_prop)) (Continuous.integrableOn_Icc (by fun_prop))]
  --> ⊢ ∫ (x : ℝ) (y : ℝ) in Set.Icc 0 1, PD n c (x, y).swap.1 (x, y).swap.2 * φ (P (x, y).swap) + PE n c (x, y).swap.1 (x, y).swap.2 * (fderiv ℝ φ (P (x, y).swap)) a = ∫ (a : ℝ) in Set.Icc 0 1, PE n c 1 a * φ (P (1, a)) - PE n c 0 a * φ (P (0, a))
  · congr 1; ext y; rw [integral_Icc_eq_integral_Ioc, ← intervalIntegral.integral_of_le zero_le_one]
    --> y : ℝ
    --> ⊢ ∫ (x : ℝ) in 0..1, PD n c (y, x).swap.1 (y, x).swap.2 * φ (P (y, x).swap) + PE n c (y, x).swap.1 (y, x).swap.2 * (fderiv ℝ φ (P (y, x).swap)) a = PE n c 1 y * φ (P (1, y)) - PE n c 0 y * φ (P (0, y))
    exact intervalIntegral.integral_eq_sub_of_hasDerivAt (fun s _ => (PE_d n c s y).mul ((d.differentiable one_ne_zero _).hasFDerivAt.comp_hasDerivAt s (h s y))) (Continuous.intervalIntegrable (by unfold PD; fun_prop) _ _)
  --> ⊢ IntegrableOn (fun z => PD n c z.swap.1 z.swap.2 * φ (P z.swap) + PE n c z.swap.1 z.swap.2 * (fderiv ℝ φ (P z.swap)) a) (Set.Icc 0 1 ×ˢ Set.Icc 0 1) (volume.prod volume)
  · exact ContinuousOn.integrableOn_compact (isCompact_Icc.prod isCompact_Icc) (Continuous.continuousOn (by unfold PD; /-> ⊢ Continuous fun z => PE n (fun i j => if i + 1 < n then ↑(i + 1) * c (i + 1) j else 0) z.swap.1 z.swap.2 * φ (P z.swap) + … -/ fun_prop))
def Match (n : ℕ) (u : C2 → ℕ → Fd) := ∀ c, ∀ k < 3, ∀ j < n, u c k 0 0 j + u c ((k+1)%3) 1 0 j = 0 ∧ ∑ i ∈ range n, u c k 0 i j + ∑ i ∈ range n, u (c + off (er k)) ((k+1)%3) 1 i j = 0
def DW (n : ℕ) (u : Fd) (z : ℝ × ℝ) (f a b : ℝ) := (PD n (u 0) z.1 z.2 * f + PE n (u 0) z.1 z.2 * a) + (PD n (u 1) z.2 z.1 * f + PE n (u 1) z.2 z.1 * b)
lemma div0 {n u} (M : Match n u) (φ : Space → ℝ) (d : ContDiff ℝ 1 φ) (k : HasCompactSupport φ) :
    ∫ x, DW n (u (tl x).1 (tl x).2) (ls (tl x) x) (φ x) (fderiv ℝ φ x (ea (tl x).2)) (fderiv ℝ φ x (eb (tl x).2)) = 0 := by
  by_contra z
  --> z : ¬∫ (x : Space), DW n (u (tl x).1 ↑(tl x).2) (ls (tl x) x) (φ x) ((fderiv ℝ φ x) (ea ↑(tl x).2)) ((fderiv ℝ φ x) (eb ↑(tl x).2)) = 0
  --> ⊢ False
  have := d.continuous; have := d.continuous_fderiv one_ne_zero
  --> this✝ : Continuous φ;  this : Continuous (fderiv ℝ φ)
  refine mul_ne_zero (by simp [rho_pos.ne']) z ((tile_sum (fun T x => DW n (u T.1 T.2) (ls T x) (φ x) (fderiv ℝ φ x (ea T.2)) (fderiv ℝ φ x (eb T.2))) (fun T => by unfold DW PD; fun_prop) (.of_integral_ne_zero z)).unique ?_)
  --> ⊢ HasSum (fun T => ∫ (u_1 : ℝ × ℝ) in Sq, DW n (u T.1 ↑T.2) (ls T (pos T u_1)) (φ (pos T u_1)) ((fderiv ℝ φ (pos T u_1)) (ea ↑T.2)) ((fderiv ℝ φ (pos T u_1)) (eb ↑T.2))) 0
  let A (s) (T : Tile) := ∫ y in Set.Icc 0 1, PE n (u T.1 T.2 0) s y * φ (pos T (s, y))
  let B (s) (T : Tile) := ∫ y in Set.Icc 0 1, PE n (u T.1 T.2 1) s y * φ (pos T (y, s))
  obtain ⟨S, hS⟩ := tile_fin k
  --> S : Finset Tile;  hS : ∀ (T : Tile), ∀ u ∈ Sq, pos T u ∈ tsupport φ → T ∈ S
  have H (s) (hs : I01 s) (e : Fin 3 → C2) (p : ∀ c k y, pos (c + e k, k+1) (y, s) = pos (c, k) (s, y))
      (q : ∀ c (k : Fin 3), ∀ j < n, ∑ i ∈ range n, u c k 0 i j * s^i + ∑ i ∈ range n, u (c + e k) ((k+1)%3) 1 i j * s^i = 0) : HasSum (fun T => A s T + B s T) 0 := by
    have a : HasSum (A s) _ := hasSum_sum_of_ne_finset_zero (s := S) fun T h => setIntegral_eq_zero_of_forall_eq_zero fun y hy => mul_eq_zero_of_right _ (image_eq_zero_of_notMem_tsupport (mt (hS T _ ⟨hs, hy⟩) h))
    --> a : HasSum (A s) (∑ b ∈ S, A s b)
    let σ : Tile ≃ Tile := ⟨fun T => (T.1 + e T.2, T.2+1), fun T => (T.1 - e (T.2-1), T.2-1), fun _ => by simp, fun _ => by simp⟩
    rw [← add_neg_cancel (∑ T ∈ S, A s T)]
    --> ⊢ HasSum (fun T => A s T + B s T) (∑ T ∈ S, A s T + -∑ T ∈ S, A s T)
    refine a.add (σ.hasSum_iff.1 (a.neg.congr_fun fun T => ?_))
    --> T : Tile  ⊢ (B s ∘ ⇑σ) T = -A s T
    simp only [A, B, σ, Function.comp, Equiv.coe_fn_mk, p, ← integral_neg, ← neg_mul, PE]
    --> ⊢ ∫ (y : ℝ) in Set.Icc 0 1, (∑ x ∈ range n, (∑ x_1 ∈ range n, u (T.1 + e T.2) (↑(T.2 + 1)) 1 x_1 x * s ^ x_1) * y ^ x) * φ (pos (T.1, T.2) (s, y)) = ∫ (a : ℝ) in Set.Icc 0 1, (-∑ j ∈ range n, (∑ i ∈ range n, u T.1 (↑T.2) 0 i j * s ^ i) * a ^ j) * φ (pos T (s, a))
    congr! 3; rw [← sum_neg_distrib]; congr! 1 with j hj
    --> j : ℕ;  hj : j ∈ range n
    --> ⊢ (∑ x ∈ range n, u (T.1 + e T.2) (↑(T.2 + 1)) 1 x j * s ^ x) * x✝ ^ j = -(… * x✝ ^ j)
    rw [← neg_mul, neg_eq_of_add_eq_zero_right (q _ _ j (mem_range.1 hj))]; /-> ⊢ … = (∑ i ∈ range n, u (T.1 + e T.2) ((↑T.2 + 1) % 3) 1 i j * s ^ i) * x✝ ^ j -/ rfl
  rw [← sub_zero (0:ℝ)]
  --> ⊢ HasSum … (0 - 0)
  refine ((H 1 (by simp [I01]) (fun k => off (er k)) (fun c k y => ?_) fun c k j h => by simpa using (M c k k.2 j h).2).sub (H 0 (by simp [I01]) 0 (fun c k y => ?_) fun c k j h => by simpa [zero_pow_eq, h.pos] using (M c k k.2 j h).1)).congr_fun fun T => ?_
  --> c : C2;  k : Fin 3;  y : ℝ  ⊢ pos (c + off (er ↑k), k + 1) (y, 1) = pos (c, k) (1, y)
  iterate 2 unfold pos; congr 1 <;> fin_cases k <;> simp [px, py, er, off] <;> ring
  --> T : Tile  ⊢ … = A 1 T + B 1 T - (A 0 T + B 0 T)
  have a := sq_int n (u T.1 T.2 0) φ d (pos T) (by fun_prop) (ea T.2) fun s y => by
    --> s y : ℝ  ⊢ HasDerivAt (fun s => pos T (s, y)) (ea ↑T.2) s
    simp only [fun s => pos_eq T (s, y)]; /-> ⊢ HasDerivAt (fun s => pos T 0 + s • ea ↑T.2 + y • eb ↑T.2) (ea ↑T.2) s -/ simpa using (hasDerivAt_id s).smul_const (ea T.2)
  --> a : ∫ (u_1 : ℝ × ℝ) in Sq, PD n (u T.1 (↑T.2) 0) u_1.1 u_1.2 * φ (pos T u_1) + PE n (u T.1 (↑T.2) 0) u_1.1 u_1.2 * (fderiv ℝ φ (pos T u_1)) (ea ↑T.2) = (∫ (y : ℝ) in Set.Icc 0 1, PE n (u T.1 (↑T.2) 0) 1 y * φ (pos T (1, y))) - ∫ (y : ℝ) in Set.Icc 0 1, PE n (u T.1 (↑T.2) 0) 0 y * φ (pos T (0, y))
  have b := sq_int n (u T.1 T.2 1) φ d (fun u => pos T u.swap) (by fun_prop) (eb T.2) fun s y => by
    --> s y : ℝ  ⊢ HasDerivAt (fun s => pos T (s, y).swap) (eb ↑T.2) s
    simp only [Prod.swap, fun s => pos_eq T (y, s)]; /-> ⊢ HasDerivAt (fun s => pos T 0 + y • ea ↑T.2 + s • eb ↑T.2) (eb ↑T.2) s -/ simpa using (hasDerivAt_id s).smul_const (eb T.2)
  --> b : ∫ (u_1 : ℝ × ℝ) in Sq, PD n (u T.1 (↑T.2) 1) u_1.1 u_1.2 * φ (pos T u_1.swap) + PE n (u T.1 (↑T.2) 1) u_1.1 u_1.2 * (fderiv ℝ φ (pos T u_1.swap)) (eb ↑T.2) = (∫ (y : ℝ) in Set.Icc 0 1, PE n (u T.1 (↑T.2) 1) 1 y * φ (pos T (1, y).swap)) - ∫ (y : ℝ) in Set.Icc 0 1, PE n (u T.1 (↑T.2) 1) 0 y * φ (pos T (0, y).swap)
  rw [Sq, Measure.volume_eq_prod, ← setIntegral_prod_swap] at b
  --> b : ∫ (z : ℝ × ℝ) in Set.Icc 0 1 ×ˢ Set.Icc 0 1, PD n (u T.1 (↑T.2) 1) z.swap.1 z.swap.2 * φ (pos T z.swap.swap) + PE n (u T.1 (↑T.2) 1) z.swap.1 z.swap.2 * (fderiv ℝ φ (pos T z.swap.swap)) (eb ↑T.2) ∂volume.prod volume = …
  rw [← sub_add_sub_comm]
  --> ⊢ … = A 1 T - A 0 T + (B 1 T - B 0 T)
  refine (integral_add ?_ ?_).trans (congrArg₂ _ (by simpa using a) (by simp only [ls_pos]; exact b)) <;>
    exact ContinuousOn.integrableOn_compact (isCompact_Icc.prod isCompact_Icc) (Continuous.continuousOn (by unfold PD; fun_prop))
variable {N : ℕ}
lemma tile_ible (H : (Fin N → Tile) → Conf N → ℝ) (c : ∀ T, Continuous (H T)) {K} (k : IsCompact K) (z : ∀ T, ∀ x ∉ K, H T x = 0) : Integrable fun x => H (fun i => tl (x i)) x := by
  choose S hS using fun i => tile_fin (k.image (continuous_apply i))
  --> S : Fin N → Finset Tile
  --> hS : ∀ (i : Fin N) (T : Tile), ∀ u ∈ Sq, pos T u ∈ (fun p => p i) '' K → T ∈ S i
  refine (integrable_finsetSum (Fintype.piFinset S) fun T _ => ((c T).integrable_of_hasCompactSupport (.intro k (z T))).norm).mono' ?_ (.of_forall fun x => ?_)
  --> ⊢ AEStronglyMeasurable (fun x => H (fun i => tl (x i)) x) volume
  · exact ((measurable_from_prod_countable_right (f := fun p => H p.1 p.2) fun T => (c T).measurable).comp (.prodMk (measurable_pi_lambda _ fun i => tl_m.comp (measurable_pi_apply i)) measurable_id)).aestronglyMeasurable
  --> x : Conf N  ⊢ ‖H (fun i => tl (x i)) x‖ ≤ ∑ i ∈ Fintype.piFinset S, ‖H i x‖
  by_cases h : x ∈ K; swap; /-> h : x ∉ K -/ · simp [z _ x h]
  --> h : x ∈ K
  exact single_le_sum (f := fun T => ‖H T x‖) (by simp) (Fintype.mem_piFinset.2 fun i => hS i _ _ (tl_sq (x i)) ⟨x, h, by simp⟩)
abbrev Pt := C2 × ℕ × ℝ × ℝ
def lc (x : Conf N) (i : Fin N) : Pt := ((tl (x i)).1, (tl (x i)).2, ls (tl (x i)) (x i))
def Adm (n : ℕ) (i : Fin N) (U : (Fin N → Pt) → Fd) := (∀ L, ∃ u, Match n u ∧ ∀ p, U (Function.update L i p) = u p.1 p.2.1) ∧
  ∀ (T : Fin N → Tile) e a b, Continuous fun x : Conf N => U (fun j => ((T j).1, (T j).2, ls (T j) (x j))) e a b
def Null (f : Conf N → ℝ) := Integrable f ∧ ∫ x, f x = 0
lemma Null.add {f g : Conf N → ℝ} (a : Null f) (b : Null g) : Null fun x => f x + g x := ⟨a.1.add b.1, by simp [integral_add a.1 b.1, a.2, b.2]⟩
lemma Null.sum {S : Finset (Fin N)} {f : Fin N → Conf N → ℝ} (a : ∀ i ∈ S, Null (f i)) : Null fun x => ∑ i ∈ S, f i x :=
  ⟨integrable_finsetSum _ fun i h => (a i h).1, (integral_finsetSum _ fun i h => (a i h).1).trans (sum_eq_zero fun i h => (a i h).2)⟩
lemma null0 {n} {i : Fin N} {U} (A : Adm n i U) (φ : Conf N → ℝ) (d : ContDiff ℝ 1 φ) (k : HasCompactSupport φ) :
    Null fun x => DW n (U (lc x)) (ls (tl (x i)) (x i)) (φ x) (fderiv ℝ φ x (Pi.single i (ea (tl (x i)).2))) (fderiv ℝ φ x (Pi.single i (eb (tl (x i)).2))) := by
  refine (and_iff_left_of_imp fun I => ?_).2 (tile_ible (fun T x => DW n (U fun j => ((T j).1, (T j).2, ls (T j) (x j))) (ls (T i) (x i)) (φ x) (fderiv ℝ φ x (Pi.single i (ea (T i).2))) (fderiv ℝ φ x (Pi.single i (eb (T i).2)))) (fun T => ?_) k
    fun T x h => by simp [DW, image_eq_zero_of_notMem_tsupport h, fderiv_of_notMem_tsupport ℝ h])
  swap
  --> T : Fin N → Tile
  --> ⊢ Continuous fun x => DW n (U fun j => ((T j).1, ↑(T j).2, ls (T j) (x j))) (ls (T i) (x i)) (φ x) ((fderiv ℝ φ x) (Pi.single i (ea ↑(T i).2))) ((fderiv ℝ φ x) (Pi.single i (eb ↑(T i).2)))
  · have := d.continuous; have := d.continuous_fderiv one_ne_zero
    --> this✝ : Continuous φ;  this : Continuous (fderiv ℝ φ)
    have g (V : ℕ → ℕ → ℕ → Conf N → ℝ) (h : ∀ e a b, Continuous (V e a b)) (v w) : Continuous fun x => DW n (V · · · x) (ls (T i) (x i)) (φ x) (fderiv ℝ φ x v) (fderiv ℝ φ x w) := by
      simp only [DW, PD, PE, ← ite_zero_mul]; fun_prop
    exact g _ (A.2 T) _ _
  --> I : Integrable (fun x => DW n (U (lc x)) (ls (tl (x i)) (x i)) (φ x) ((fderiv ℝ φ x) (Pi.single i (ea ↑(tl (x i)).2))) ((fderiv ℝ φ x) (Pi.single i (eb ↑(tl (x i)).2)))) volume
  --> ⊢ ∫ (x : Conf N), (fun x => …) x = 0
  obtain _ | N := N; /-> i : Fin 0;  U : (Fin 0 → Pt) → Fd;  φ : Conf 0 → ℝ  ⊢ ∫ (x : Conf 0), … = 0 -/ · exact i.elim0
  --> i : Fin (N + 1);  U : (Fin (N + 1) → Pt) → Fd;  φ : Conf (N + 1) → ℝ  ⊢ ∫ (x : Conf (N + 1)), … = 0
  rw [fub i _ I]; refine integral_eq_zero_of_ae (.of_forall fun y => ?_)
  --> y : Conf N
  --> ⊢ (fun y => ∫ (x : Space), DW n (U (lc (i.insertNth x y))) (ls (tl (i.insertNth x y i)) (i.insertNth x y i)) (φ (i.insertNth x y)) ((fderiv ℝ φ (i.insertNth x y)) (Pi.single i (ea ↑(tl (i.insertNth x y i)).2))) ((fderiv ℝ φ (i.insertNth x y)) (Pi.single i (eb ↑(tl (i.insertNth x y i)).2)))) y = 0 y
  obtain ⟨X, h⟩ : ∃ X : Conf _, ∀ x, i.insertNth x y = Function.update X i x := ⟨i.insertNth 0 y, by simp⟩
  --> X : Conf (N + 1);  h : ∀ (x : Space), i.insertNth x y = Function.update X i x
  obtain ⟨u, M, e⟩ := A.1 (lc X)
  --> u : C2 → ℕ → Fd;  M : Match n u;  e : ∀ (p : Pt), U (Function.update (lc X) i p) = u p.1 p.2.1
  refine Eq.trans (congrArg _ (funext fun x => ?_)) (div0 M (φ ∘ Function.update X i) (d.comp (contDiff_update ..)) (k.comp_isClosedEmbedding (isClosedEmbedding_update ..)))
  --> x : Space
  --> ⊢ … = DW n (u (tl x).1 ↑(tl x).2) (ls (tl x) x) ((φ ∘ Function.update X i) x) ((fderiv ℝ (φ ∘ Function.update X i) x) (ea ↑(tl x).2)) ((fderiv ℝ (φ ∘ Function.update X i) x) (eb ↑(tl x).2))
  have a : lc (Function.update X i x) = Function.update (lc X) i ((tl x).1, (tl x).2, ls (tl x) x) := by
    funext j; /-> j : Fin (N + 1)  ⊢ lc (Function.update X i x) j = Function.update (lc X) i ((tl x).1, ↑(tl x).2, ls (tl x) x) j -/ by_cases h : j = i <;> simp [lc, h]
  have b (v) : fderiv ℝ (φ ∘ Function.update X i) x v = fderiv ℝ φ (Function.update X i x) (Pi.single i v) := by
    rw [((d.differentiable one_ne_zero _).hasFDerivAt.comp x (hasFDerivAt_update X x)).fderiv, ContinuousLinearMap.comp_apply]
    --> ⊢ … ((ContinuousLinearMap.pi (Pi.single i (ContinuousLinearMap.id ℝ Space))) v) = (fderiv ℝ φ (Function.update X i x)) (Pi.single i v)
    congr 1; funext j; /-> j : Fin (N + 1)  ⊢ (ContinuousLinearMap.pi (Pi.single i (ContinuousLinearMap.id ℝ Space))) v j = Pi.single i v j -/ obtain rfl | h := eq_or_ne j i <;> simp [*]
  simp only [h, a, e, b, Function.update_self, Function.comp]
def sco (ψ : Conf N → ℝ) (x : Conf N) (i : Fin N) (e : ℕ) : ℝ :=
  ((2-e) * fderiv ℝ ψ x (Pi.single i (ea (tl (x i)).2)) + (1+e) * fderiv ℝ ψ x (Pi.single i (eb (tl (x i)).2))) * 2 / (3 * l2) / ψ x
def DL (n : ℕ) (u : Fd) (P : Pt) (p : ℕ → ℝ) := DV n u P.2.2.1 P.2.2.2 p
lemma null1 {n} {i : Fin N} {U} (A : Adm n i U) {ψ : Conf N → ℝ} (d : ContDiff ℝ 1 ψ) (k : HasCompactSupport ψ) : Null fun x => DL n (U (lc x)) (lc x i) (sco ψ x i) * ψ x ^ 2 := by
  convert null0 A (ψ * ψ) (d.mul d) k.mul_left using 2 with x
  --> x : Conf N
  --> ⊢ … = DW n (U (lc x)) (ls (tl (x i)) (x i)) ((ψ * ψ) x) ((fderiv ℝ (ψ * ψ) x) (Pi.single i (ea ↑(tl (x i)).2))) ((fderiv ℝ (ψ * ψ) x) (Pi.single i (eb ↑(tl (x i)).2)))
  have := d.differentiable one_ne_zero x
  --> this : DifferentiableAt ℝ ψ x
  rw [fderiv_mul this this]; generalize U (lc x) = u
  --> u : Fd
  --> ⊢ DL n u (lc x i) (sco ψ x i) * ψ x ^ 2 = DW n u (ls (tl (x i)) (x i)) ((ψ * ψ) x) ((ψ x • fderiv ℝ ψ x + ψ x • fderiv ℝ ψ x) (Pi.single i (ea ↑(tl (x i)).2))) ((ψ x • fderiv ℝ ψ x + ψ x • fderiv ℝ ψ x) (Pi.single i (eb ↑(tl (x i)).2)))
  by_cases h : ψ x = 0; /-> h : ψ x = 0 -/ · simp [DW, h]
  --> h : ¬ψ x = 0
  simp [DW, DL, DV, Dv, BF, sum_range_succ, Me, FV, sco, lc, l2]; field_simp; ring
lemma sco_le (ψ : Conf N → ℝ) (x i) : BF 2 Me (sco ψ x i) (sco ψ x i) * ψ x ^ 2 ≤ ∑ k, fderiv ℝ ψ x (Pi.single i (EuclideanSpace.single k 1)) ^ 2 := by
  by_cases h : ψ x = 0; · simp [h]; /-> h : ψ x = 0  ⊢ 0 ≤ (fderiv ℝ ψ x) (Pi.single i (EuclideanSpace.single 0 1)) ^ 2 + (fderiv ℝ ψ x) (Pi.single i (EuclideanSpace.single 1 1)) ^ 2 -/ positivity
  --> h : ¬ψ x = 0
  have e (X Y) : fderiv ℝ ψ x (Pi.single i (mk2 X Y)) = mk2 X Y 0 • fderiv ℝ ψ x (Pi.single i (EuclideanSpace.single 0 1)) + mk2 X Y 1 • fderiv ℝ ψ x (Pi.single i (EuclideanSpace.single 1 1)) := by
    simp only [← map_smul, ← map_add, ← Pi.single_smul', ← Pi.single_add]; congr 2; ext k; /-> k : Fin 2  ⊢ (mk2 X Y).ofLp k = ((mk2 X Y).ofLp 0 • EuclideanSpace.single 0 1 + (mk2 X Y).ofLp 1 • EuclideanSpace.single 1 1).ofLp k -/ fin_cases k <;> simp
  apply le_of_eq; simp only [BF, sco, ea, eb, e]; generalize (tl (x i)).2 = k
  --> k : Fin 3  ⊢ (long)
  fin_cases k <;> simp [sum_range_succ, Me, mk2, px, py, l2] <;> field_simp <;> ring_nf <;> simp only [q3] <;> ring
lemma moire_pos (T u) : moire (pos T u) = Vm u.1 u.2 := by
  have w (u v) (k : ℤ) (h : u = (v + 3*k) * (10.85*√3) / 6) : wave u = cos (2*π/3*v + π/4) := by
    rw [wave, h, eq_comm, ← cos_add_int_mul_two_pi _ k]; congr 1; field_simp; /-> ⊢ (2 * v * 4 + 3 + 2 * 3 * 4 * ↑k) * 6 = 3 * (4 ^ 2 * (v + 3 * ↑k) + 6) -/ ring
  rw [moire, w _ (px T.2 u.1 u.2 + py T.2 u.1 u.2) (T.1.1+T.1.2), w _ (py T.2 u.1 u.2 - 2 * px T.2 u.1 u.2) (-T.1.1), w _ (px T.2 u.1 u.2 - 2 * py T.2 u.1 u.2) (-T.1.2)]
  --> ⊢ -2 * 394e-4 * (cos (2 * π / 3 * (px (↑T.2) u.1 u.2 + py (↑T.2) u.1 u.2) + π / 4) + cos (2 * π / 3 * (py (↑T.2) u.1 u.2 - 2 * px (↑T.2) u.1 u.2) + π / 4) + cos (2 * π / 3 * (px (↑T.2) u.1 u.2 - 2 * py (↑T.2) u.1 u.2) + π / 4)) = Vm u.1 u.2
  · unfold Vm px py; split_ifs <;> ring_nf
  --> ⊢ (-√3 * (pos T u).ofLp 1 - (pos T u).ofLp 0) / 2 = (px (↑T.2) u.1 u.2 - 2 * py (↑T.2) u.1 u.2 + 3 * ↑(-T.1.2)) * (10.85 * √3) / 6
  all_goals simp only [pos, mk2, Matrix.cons_val_zero, Matrix.cons_val_one]; push_cast; ring
lemma dist_pos (T U : Tile) (u v r) (h : U.1 - T.1 = off r) : ‖pos T u - pos U v‖^2 = r2 r T.2 U.2 u.1 u.2 v.1 v.2 := by
  simp only [nsq, pos, eq_add_of_sub_eq h, r2, off]; generalize r/17 = a; generalize r%17 = b
  --> a b : ℕ  ⊢ (long)
  simp [mk2, qd, l2, ← sub_div, ← sub_mul, div_pow, mul_pow]; ring
end Lo
end
end

section
open MeasureTheory Real Filter Topology Finset Numerics
noncomputable section
namespace Lo
set_option maxRecDepth 10000
set_option maxHeartbeats 1000000
lemma bits (n) (f : ℕ → ℕ) (h : ∀ i, f i ≤ 1) : ∑ i ∈ range n, 2^i * f i < 2^n ∧ ∀ w < n, (∑ i ∈ range n, 2^i * f i) / 2^w % 2 = f w := by
  induction n generalizing f with
  --> ⊢ ∑ i ∈ range 0, 2 ^ i * f i < 2 ^ 0 ∧ ∀ w < 0, (∑ i ∈ range 0, 2 ^ i * f i) / 2 ^ w % 2 = f w
  | zero => simp
  | succ n i =>
    --> i : ∀ (f : ℕ → ℕ), (∀ (i : ℕ), f i ≤ 1) → ∑ i ∈ range n, 2 ^ i * f i < 2 ^ n ∧ ∀ w < n, (∑ i ∈ range n, 2 ^ i * f i) / 2 ^ w % 2 = f w
    --> ⊢ ∑ i ∈ range (n + 1), 2 ^ i * f i < 2 ^ (n + 1) ∧ ∀ w < n + 1, (∑ i ∈ range (n + 1), 2 ^ i * f i) / 2 ^ w % 2 = f w
    obtain ⟨a, b⟩ := i (fun i => f (i+1)) fun _ => h _
    --> a : ∑ i ∈ range n, 2 ^ i * f (i + 1) < 2 ^ n
    --> b : ∀ w < n, (∑ i ∈ range n, 2 ^ i * f (i + 1)) / 2 ^ w % 2 = f (w + 1)
    have := h 0
    --> this : f 0 ≤ 1
    simp only [sum_range_succ', pow_succ', mul_assoc, ← mul_sum]
    --> ⊢ 2 * ∑ i ∈ range n, 2 ^ i * f (i + 1) + 2 ^ 0 * f 0 < 2 * 2 ^ n ∧ ∀ w < n + 1, (2 * ∑ i ∈ range n, 2 ^ i * f (i + 1) + 2 ^ 0 * f 0) / 2 ^ w % 2 = f w
    refine ⟨by omega, ?_⟩; rintro (_ | w) hw; /-> hw : 0 < n + 1  ⊢ (2 * ∑ i ∈ range n, 2 ^ i * f (i + 1) + 2 ^ 0 * f 0) / 2 ^ 0 % 2 = f 0 -/ · omega
    --> w : ℕ;  hw : w + 1 < n + 1
    --> ⊢ (2 * ∑ i ∈ range n, 2 ^ i * f (i + 1) + 2 ^ 0 * f 0) / 2 ^ (w + 1) % 2 = f (w + 1)
    rw [← b w (by omega), pow_succ', ← Nat.div_div_eq_div_mul]; congr 2; /-> ⊢ (2 * ∑ i ∈ range n, 2 ^ i * f (i + 1) + 2 ^ 0 * f 0) / 2 = ∑ i ∈ range n, 2 ^ i * f (i + 1) -/ omega
def pat (n : C2 → ℕ) (c : C2) : ℕ := ∑ w ∈ range 18, 2^w * min (n (c + off (wr w))) 1
lemma pat_lt (n c) : pat n c < 262144 := (bits 18 _ fun _ => min_le_right ..).1
lemma bo64 (t m w) (h : w < 6) : bo 0 (m%64) w = bo t m w := by interval_cases w <;> simp [bo] <;> omega
variable {N : ℕ}
def oc (L : Fin N → Pt) (i : Fin N) (c : C2) : ℕ := ∑ j ∈ univ.erase i, if (L j).1 = c then 1 else 0
def cnt (L : Fin N → Pt) (c : C2) : ℕ := ∑ j, if (L j).1 = c then 1 else 0
lemma cnt_oc (L : Fin N → Pt) (i c) : cnt L c = oc L i c + if (L i).1 = c then 1 else 0 := (sum_erase_add _ _ (mem_univ i)).symm
lemma oc_pos (L : Fin N → Pt) {i j} (h : j ≠ i) : oc L i (L j).1 ≠ 0 := fun e => by simpa using sum_eq_zero_iff.1 e j (by simpa)
lemma oc_oc (L : Fin N → Pt) (i j) : oc L j (L j).1 = oc L i (L j).1 - if (L i).1 = (L j).1 then 0 else 1 := by
  have := (cnt_oc L i (L j).1).symm.trans (cnt_oc L j _); rw [if_pos rfl] at this; /-> this : (oc L i (L j).1 + if (L i).1 = (L j).1 then 1 else 0) = oc L j (L j).1 + 1 -/ split_ifs at * <;> omega
lemma oc_up (L : Fin N → Pt) (i p) : oc (Function.update L i p) i = oc L i := funext fun c => sum_congr rfl (by simp +contextual)
def el (L : Fin N → Pt) (i : Fin N) : El := ⟨min (oc L i (L i).1) 2, pat (oc L i) (L i).1, (L i).2.1, (L i).2.2.1, (L i).2.2.2⟩
def U0 (i : Fin N) (L : Fin N → Pt) : Fd := FF (el L i).t (el L i).m (el L i).k
def YY (d : C2) (t : ℕ) (f : El) (a : ℕ) := ∑ b ∈ range 30, ex d (An t f.t · a b) * f.z b
def U2 (d : C2) (e f : El) : Fd := fun c i j => ∑ a ∈ range 15, YY d e.t f a * Vc (cl e.t e.m) e.k a c i j
def U1 (i j : Fin N) (L : Fin N → Pt) : Fd := U2 ((L j).1 - (L i).1) (el L i) (el L j)
def nul (e f : El) (p : ℕ → ℝ) (r : ℕ) := ∑ a ∈ range 15, (∑ b ∈ range 30, An e.t f.t r a b * f.z b) * e.d p a
lemma DV_sum (n m) (w : ℕ → ℝ) (u : ℕ → Fd) (s y p) : DV n (fun c i j => ∑ a ∈ range m, w a * u a c i j) s y p = ∑ a ∈ range m, w a * DV n (u a) s y p := by
  have a (c s y) : PD n (fun i j => ∑ a ∈ range m, w a * u a c i j) s y = ∑ a ∈ range m, w a * PD n (u a c) s y := by
    simp only [PD, PE_sum]; congr! 3; /-> ⊢ (if x✝¹ + 1 < n then ↑(x✝¹ + 1) * ∑ a ∈ range m, w a * u a c (x✝¹ + 1) x✝ else 0) = ∑ i ∈ range m, w i * if x✝¹ + 1 < n then ↑(x✝¹ + 1) * u i c (x✝¹ + 1) x✝ else 0 -/ split_ifs <;> simp [mul_sum, mul_left_comm]
  simp [DV, Dv, a, BF, sum_range_succ, FV, ← PE_sum]; simp only [mul_sum, ← sum_add_distrib]; congr! 1; /-> a✝ : x✝ ∈ range m  ⊢ (long) -/ ring
lemma U2_eq (d e f p) : DV 6 (U2 d e f) e.s e.y p = ex d (nul e f p) := by
  unfold U2; rw [DV_sum]; unfold YY ex; split_ifs; /-> h✝ : inr d  ⊢ ∑ x ∈ range 15, (∑ x_1 ∈ range 30, (fun x_2 => An e.t f.t x_2 x x_1) (ro d) * f.z x_1) * DV 6 (Vc (cl e.t e.m) e.k x) e.s e.y p = nul e f p (ro d) -/ exacts [rfl, by simp]
def sv (e : El) (u w : ℕ) : ℕ := if 0 ≤ alf e.t w e.k e.s e.y then u/2 else 0
def gain (e : El) (p : ℕ → ℝ) (u w : ℕ) := om u w (sv e u w) * alf e.t w e.k e.s e.y - if u = e.t ∧ ac e.t w = 1 then e.cost p w else 0
def side (e f : El) (p q : ℕ → ℝ) (r : ℕ) := BF 45 (Gt e.t f.t r) (e.Z p) (f.Z q) / 2 + gain e p f.t (wo r) - nul e f p r
def xi (e f : El) (p : ℕ → ℝ) (r : ℕ) := ∑ a ∈ range 15, ∑ b ∈ range 15, (e.d p a - e.g a) * Ms e.t f.t r (15+a) b * f.f b
lemma sum_cat (m n) (f : ℕ → ℝ → ℝ) (u v : ℕ → ℝ) : ∑ a ∈ range (m+n), f a (if a < m then u a else v (a-m)) = ∑ a ∈ range m, f a (u a) + ∑ a ∈ range n, f (m+a) (v a) := by
  rw [sum_range_add]; /-> ⊢ ∑ x ∈ range m, f x (if x < m then u x else v (x - m)) + ∑ x ∈ range n, f (m + x) (if m + x < m then u (m + x) else v (m + x - m)) = … -/ congr 1 <;> exact sum_congr rfl (by simp +contextual)
lemma sum_z (e : El) (f : ℕ → ℝ) : ∑ a ∈ range 30, f a * e.z a = ∑ a ∈ range 15, (f a * e.f a + f (15+a) * e.g a) :=
  (sum_cat 15 15 (f · * ·) _ _).trans sum_add_distrib.symm
lemma sum_Z (e : El) (p) (f : ℕ → ℝ) : ∑ a ∈ range 45, f a * e.Z p a = ∑ a ∈ range 15, (f a * e.f a + f (15+a) * e.g a + f (30+a) * e.d p a) := by
  rw [sum_add_distrib, ← sum_z]; /-> ⊢ ∑ a ∈ range 45, f a * e.Z p a = ∑ a ∈ range 30, f a * e.z a + ∑ x ∈ range 15, f (30 + x) * e.d p x -/ exact sum_cat 30 15 (f · * ·) _ _
lemma psd_blk {n} {A B C : ℕ → ℕ → ℝ} (h : psd (n+n) fun a b => if a < n then (if b < n then A a b else 2 * B a (b-n)) else if b < n then 0 else C (a-n) (b-n)) (u v) : 0 ≤ BF n A u u + 2 * BF n B u v + BF n C v v := by
  refine (h fun a => if a < n then u a else v (a-n)).trans_eq ?_
  --> ⊢ (∑ i ∈ range (n + n), ∑ j ∈ range (n + n), (if i < n then u i else v (i - n)) * (fun a b => if a < n then if b < n then A a b else 2 * B a (b - n) else if b < n then 0 else C (a - n) (b - n)) i j * if j < n then u j else v (j - n)) = …
  simp only [sum_range_add, BF, mul_sum, ← sum_add_distrib]; congr! 2 with a x b y; simp [mem_range.1 x, mem_range.1 y]; /-> a : ℕ;  x : a ∈ range n;  b : ℕ;  y : b ∈ range n  ⊢ u a * (2 * B a b) * v b = 2 * (u a * B a b * v b) -/ ring
lemma wc_nn (x) : 0 ≤ wc x := mul_nonneg (by positivity) (intervalIntegral.integral_nonneg (by norm_num) fun _ _ => exp_nonneg _)
lemma ex_fin (S : Finset C2) (θ : C2 → ℝ) (h : ∀ c ∉ S, θ c = 0) (c f) : ∑ d ∈ S, θ d * ex (d - c) f = ∑ r ∈ range 289, θ (c + off r) * f r := by
  simp only [ex_sum, mul_sum]; rw [sum_comm]; refine sum_congr rfl fun r _ => ?_; /-> r : ℕ;  x✝ : r ∈ range 289  ⊢ (∑ x ∈ S, θ x * if x - c = off r then f r else 0) = θ (c + off r) * f r -/ simp +contextual [sub_eq_iff_eq_add', h]
lemma slow {n} (θ f : ℕ → ℝ) (t l : ℝ) (ht : I01 t) (h : ∀ r < n, |θ r - t| ≤ 1e-12) (e : |∑ r ∈ range n, f r - l| + 1e-12 * ∑ r ∈ range n, |f r| ≤ 1e-9) : |∑ r ∈ range n, θ r * f r - t * l| ≤ 1e-9 := by
  rw [show ∑ r ∈ range n, θ r * f r - t * l = t * (∑ r ∈ range n, f r - l) + ∑ r ∈ range n, (θ r - t) * f r by simp [sub_mul, ← mul_sum]; /-> ⊢ ∑ r ∈ range n, θ r * f r - t * l = t * (∑ r ∈ range n, f r - l) + (∑ x ∈ range n, θ x * f x - t * ∑ r ∈ range n, f r) -/ ring]
  --> ⊢ |t * (∑ r ∈ range n, f r - l) + ∑ r ∈ range n, (θ r - t) * f r| ≤ 1e-9
  refine ((abs_add_le ..).trans (add_le_add ?_ ?_)).trans e
  --> ⊢ |t * (∑ r ∈ range n, f r - l)| ≤ |∑ r ∈ range n, f r - l|
  · grw [abs_mul, abs_of_nonneg ht.1, ht.2, one_mul]
  --> ⊢ |∑ r ∈ range n, (θ r - t) * f r| ≤ 1e-12 * ∑ r ∈ range n, |f r|
  · grw [abs_sum_le_sum_abs, mul_sum]; gcongr with r hr; /-> r : ℕ;  hr : r ∈ range n  ⊢ |(θ r - t) * f r| ≤ 1e-12 * |f r| -/ grw [abs_mul, h r (mem_range.1 hr)]
structure Cut (S : Finset C2) (θ : C2 → ℝ) : Prop where
  i : ∀ c, I01 (θ c)
  l : ∀ c, ∀ r < 289, |θ (c + off r) - θ c| ≤ 1e-12
  s : ∀ c ∉ S, ∀ r < 289, θ (c + off r) = 0
lemma Cut.z {S θ} (h : Cut S θ) (c) (a : c ∉ S) : θ c = 0 := by simpa using h.s c a 144
lemma er_lt (k) : er k < 289 := by unfold er; /-> ⊢ (if k = 0 then 161 else if k = 1 then 128 else 143) < 289 -/ split_ifs <;> simp
variable (F : FL)
include F
lemma bo_pat (n c t w) (h : w < 19) (e : min t 1 = min (n c) 1) : bo t (pat n c) w = min (n (c + off (wr w))) 1 := by
  unfold bo; split_ifs with a; /-> a : w = 18  ⊢ min t 1 = min (n (c + off (wr w))) 1 -/ · simp [a, F.w3.1, e]
  --> a : ¬w = 18  ⊢ pat n c / 2 ^ w % 2 = min (n (c + off (wr w))) 1
  exact (bits 18 _ fun _ => min_le_right ..).2 w (by omega)
lemma wr_z {w} (h : w < 19) : off (wr w) = 0 ↔ w = 18 := by
  refine ⟨fun e => ?_, by simp +contextual [F.w3.1]⟩
  --> e : off (wr w) = 0  ⊢ w = 18
  rw [← (F.w1 w h).2, ← (off_iff.1 ⟨(F.w1 w h).1, e.symm⟩).2, ← (F.w1 18 (by simp)).2, F.w3.1]; /-> ⊢ wo (ro 0) = wo 144 -/ rfl
lemma key_eq (n c k) (h : k < 3) : key k 1 (min (n (c + off (er k))) 1) (pat n (c + off (er k))) = key k 0 (min (n c) 1) (pat n c) := by
  refine sum_congr rfl fun i hi => ?_
  --> i : ℕ;  hi : i ∈ range 14
  --> ⊢ 2 ^ i * bo (min (n (c + off (er k))) 1) (pat n (c + off (er k))) (es k 1 i) = 2 ^ i * bo (min (n c) 1) (pat n c) (es k 0 i)
  obtain ⟨a, b, e⟩ := F.w4 k h i (mem_range.1 hi)
  --> a : es k 0 i < 19;  b : es k 1 i < 19
  --> e : wr (es k 0 i) / 17 + 8 = wr (es k 1 i) / 17 + er k / 17 ∧ wr (es k 0 i) % 17 + 8 = wr (es k 1 i) % 17 + er k % 17
  rw [bo_pat F _ _ _ _ a (by simp), bo_pat F _ _ _ _ b (by simp), add_assoc]; congr 4
  --> ⊢ off (er k) + off (wr (es k 1 i)) = off (wr (es k 0 i))
  simp only [off, Prod.mk_add_mk, Prod.ext_iff]; /-> ⊢ ↑(er k / 17) - 8 + (↑(wr (es k 1 i) / 17) - 8) = ↑(wr (es k 0 i) / 17) - 8 ∧ ↑(er k % 17) - 8 + (↑(wr (es k 1 i) % 17) - 8) = ↑(wr (es k 0 i) % 17) - 8 -/ omega
lemma adm0 (i : Fin N) : Adm 10 i (U0 i) := by
  refine ⟨fun L => ⟨fun c => FF (min (oc L i c) 2) (pat (oc L i) c), fun c k hk j hj => ?_, fun p => by simp [U0, el, oc_up]⟩, fun T e a b => by unfold U0 el oc; /-> T : Fin N → Tile;  e a b : ℕ  ⊢ (long) -/ exact continuous_of_const fun _ _ => rfl⟩
  --> L : Fin N → Pt;  c : C2;  k : ℕ;  hk : k < 3;  j : ℕ;  hj : j < 10
  --> ⊢ (fun c => FF (min (oc L i c) 2) (pat (oc L i) c)) c k 0 0 j + (fun c => FF (min (oc L i c) 2) (pat (oc L i) c)) c ((k + 1) % 3) 1 0 j = 0 ∧ ∑ i_1 ∈ range 10, (fun c => FF (min (oc L i c) 2) (pat (oc L i) c)) c k 0 i_1 j + ∑ i_1 ∈ range 10, (fun c => FF (min (oc L i c) 2) (pat (oc L i) c)) (c + off (er k)) ((k + 1) % 3) 1 i_1 j = 0
  have a (c) := F.j6 (min (oc L i c) 2) (by omega) _ (pat_lt (oc L i) c) k hk j hj
  --> a : ∀ (c : C2), FF (min (oc L i c) 2) (pat (oc L i) c) k 0 0 j + FF (min (oc L i c) 2) (pat (oc L i) c) ((k + 1) % 3) 1 0 j = 0 ∧ ∑ i_1 ∈ range 10, FF (min (oc L i c) 2) (pat (oc L i) c) k 0 i_1 j = Jt (key k 0 (min (min (oc L i c) 2) 1) (pat (oc L i) c)) j ∧ ∑ i_1 ∈ range 10, FF (min (oc L i c) 2) (pat (oc L i) c) ((k + 1) % 3) 1 i_1 j = -Jt (key k 1 (min (min (oc L i c) 2) 1) (pat (oc L i) c)) j
  refine ⟨(a c).1, ?_⟩; rw [(a _).2.1, (a _).2.2]; /-> ⊢ Jt (key k 0 (min (min (oc L i c) 2) 1) (pat (oc L i) c)) j + -Jt (key k 1 (min (min (oc L i (c + off (er k))) 2) 1) (pat (oc L i) (c + off (er k)))) j = 0 -/ simp [key_eq F _ _ _ hk]
lemma an0 {u e b} {d : C2} (hu : u < 3) (he : e < 6) (hb : b < 30) (h : ¬(b < 15 ∧ -8 < d.1 ∧ d.1 < 8 ∧ -8 < d.2 ∧ d.2 < 8)) (a : d ≠ (0 : C2)) (c : d ≠ off (wr e)) : ex d (An 0 u · (9+e) b) = 0 := by
  obtain ⟨r, hr, rfl⟩ | h := off_cases d; swap; /-> h : (∀ (f : ℕ → ℝ), ex d f = 0) ∧ ∀ (f : ℕ → ℝ), ex (-d) f = 0 -/ · exact h.1 _
  --> r : ℕ;  hr : r < 289;  h : ¬(b < 15 ∧ -8 < (off r).1 ∧ (off r).1 < 8 ∧ -8 < (off r).2 ∧ (off r).2 < 8)
  --> a : off r ≠ 0;  c : off r ≠ off (wr e)  ⊢ (ex (off r) fun x => An 0 u x (9 + e) b) = 0
  rw [ex_off hr]; obtain x | rfl | rfl | x := F.m4 u hu r hr e he b hb
  --> x : b < 15 ∧ 0 < r / 17 ∧ r / 17 < 16 ∧ 0 < r % 17 ∧ r % 17 < 16  ⊢ An 0 u r (9 + e) b = 0
  exacts [by simp only [off] at h; omega, (a rfl).elim, (c rfl).elim, x]
lemma an1 {u k b d} (hu : u < 3) (hk : k < 3) (hb : b < 30) (a : d ≠ 0) (c : d ≠ off (er k)) (x y : ℝ) (h : b < 15 → x = y) :
    ex d (An 0 u · (9+2*k) b) * x + ex (d - off (er k)) (An 0 u · (9+(2*((k+1)%3)+1)) b) * y = 0 := by
  have e : off (er k) = (1,0) ∧ er k = 161 ∨ off (er k) = (-1,1) ∧ er k = 128 ∨ off (er k) = (0,-1) ∧ er k = 143 := by interval_cases k <;> simp [er, off]
  by_cases z : b < 15 ∧ inr d ∧ inr (d - off (er k))
  --> z : b < 15 ∧ inr d ∧ inr (d - off (er k))
  · obtain ⟨z, i, j⟩ := z
    --> z : b < 15;  i : inr d;  j : inr (d - off (er k))
    rw [h z, ← add_mul, ex, ex, if_pos i, if_pos j]
    --> ⊢ (An 0 u (ro d) (9 + 2 * k) b + An 0 u (ro (d - off (er k))) (9 + (2 * ((k + 1) % 3) + 1)) b) * y = 0
    have u' := off_iff.2 ⟨i, rfl⟩; have v := off_iff.2 ⟨j, rfl⟩
    --> u' : ro d < 289 ∧ d = off (ro d)
    --> v : ro (d - off (er k)) < 289 ∧ d - off (er k) = off (ro (d - off (er k)))
    obtain x | x | x | x := F.m5 u hu _ u'.1 _ v.1 k hk b hb
    --> h : b < 15 → x✝ = y;  x : ro d = 144
    · simp [x, a] at u'
    --> h : b < 15 → x✝ = y;  x : ro (d - off (er k)) = 144
    · simp [x, sub_eq_zero, c] at v
    --> h : b < 15 → x✝ = y;  x : ro d + 144 ≠ ro (d - off (er k)) + er k
    · generalize off (er k) = g at *; simp only [inr, ro, Prod.ext_iff, Prod.fst_sub, Prod.snd_sub] at i j e x; clear * - i j e x; omega
    --> h : b < 15 → x✝ = y
    --> x : An 0 u (ro d) (9 + 2 * k) b + An 0 u (ro (d - off (er k))) (9 + (2 * ((k + 1) % 3) + 1)) b = 0
    · rw [x, zero_mul]
  --> z : ¬(b < 15 ∧ inr d ∧ inr (d - off (er k)))
  have p := fun h => an0 F (e := 2*k) hu (by omega) hb h a (by rwa [(F.w3.2 k hk).1])
  --> p : ¬(b < 15 ∧ -8 < d.1 ∧ d.1 < 8 ∧ -8 < d.2 ∧ d.2 < 8) → (ex d fun x => An 0 u x (9 + 2 * k) b) = 0
  have q := fun h => an0 F (e := 2*((k+1)%3)+1) hu (by omega) hb h (sub_ne_zero.2 c) (by simpa [(F.w3.2 k hk).2, off_neg (er_lt k)])
  --> q : ¬(b < 15 ∧ -8 < (d - off (er k)).1 ∧ (d - off (er k)).1 < 8 ∧ -8 < (d - off (er k)).2 ∧ (d - off (er k)).2 < 8) → (ex (d - off (er k)) fun x => An 0 u x (9 + (2 * ((k + 1) % 3) + 1)) b) = 0
  generalize off (er k) = g at *; clear * - p q z e
  --> g : C2;  e : g = (1, 0) ∧ er k = 161 ∨ g = (-1, 1) ∧ er k = 128 ∨ g = (0, -1) ∧ er k = 143
  --> z : ¬(b < 15 ∧ inr d ∧ inr (d - g))
  --> q : ¬(b < 15 ∧ -8 < (d - g).1 ∧ (d - g).1 < 8 ∧ -8 < (d - g).2 ∧ (d - g).2 < 8) → (ex (d - g) …) = 0
  --> ⊢ … + (ex (d - g) …) * y = 0
  refine (congrArg₂ (· * x + · * y) (x' := 0) (y' := 0) ?_ ?_).trans (by simp)
  --> ⊢ (ex d fun x => An 0 u x (9 + 2 * k) b) = 0
  on_goal 1 => refine (em (inr d)).elim (fun i => p ?_) (if_neg ·)
  on_goal 2 => refine (em (inr (d-g))).elim (fun i => q ?_) (if_neg ·)
  --> i : inr d  ⊢ ¬(b < 15 ∧ -8 < d.1 ∧ d.1 < 8 ∧ -8 < d.2 ∧ d.2 < 8)
  all_goals simp only [inr, Prod.ext_iff, Prod.fst_sub, Prod.snd_sub] at i z e ⊢; omega
lemma flux (n c d k s y f e j) (hk : k < 3) (he : e < 2) (hj : j < 6) : ∑ i ∈ range 6, U2 d ⟨min (n c) 2, pat n c, k, s, y⟩ f e i j =
    if j = 0 ∧ n c = 0 ∧ n (c + off (wr (2*k+e))) = 0 then YY d 0 f (9+(2*k+e)) else 0 := by
  have z : cl (min (n c) 2) (pat n c) < 64 ∧ bo 0 (cl (min (n c) 2) (pat n c)) (2*k+e) = 0 ↔ n c = 0 ∧ n (c + off (wr (2*k+e))) = 0 := by
    unfold cl; split_ifs; swap; /-> h✝ : ¬min (n c) 2 = 0  ⊢ 63 + min (n c) 2 < 64 ∧ bo 0 (63 + min (n c) 2) (2 * k + e) = 0 ↔ n c = 0 ∧ n (c + off (wr (2 * k + e))) = 0 -/ · omega
    --> h✝ : min (n c) 2 = 0
    --> ⊢ pat n c % 64 < 64 ∧ bo 0 (pat n c % 64) (2 * k + e) = 0 ↔ n c = 0 ∧ n (c + off (wr (2 * k + e))) = 0
    rw [bo64 (n c) _ _ (by omega), bo_pat F _ _ _ _ (by omega) rfl]; /-> ⊢ pat n c % 64 < 64 ∧ min (n (c + off (wr (2 * k + e)))) 1 = 0 ↔ n c = 0 ∧ n (c + off (wr (2 * k + e))) = 0 -/ omega
  simp only [U2]; rw [sum_comm, sum_congr rfl fun a h => by rw [← mul_sum, (F.v1 _ (cl_lt (by omega) _) k hk a (mem_range.1 h) j hj).2 e he]]
  --> ⊢ (∑ a ∈ range 15, YY d (min (n c) 2) f a * if a = 9 + (2 * k + e) ∧ j = 0 ∧ cl (min (n c) 2) (pat n c) < 64 ∧ bo 0 (cl (min (n c) 2) (pat n c)) (2 * k + e) = 0 then 1 else 0) = …
  simp only [z]; rw [sum_eq_single_of_mem (9+(2*k+e)) (mem_range.2 (by omega)) (by simp +contextual)]
  --> ⊢ (YY d (min (n c) 2) f (9 + (2 * k + e)) * if 9 + (2 * k + e) = 9 + (2 * k + e) ∧ … then 1 else 0) = if j = 0 ∧ n c = 0 ∧ n (c + off (wr (2 * k + e))) = 0 then YY d 0 f (9 + (2 * k + e)) else 0
  simp only [true_and]; /-> ⊢ (… * if … then 1 else 0) = … -/ split_ifs with h <;> simp [h]
lemma adm1 (i j : Fin N) (h : j ≠ i) : Adm 6 i (U1 i j) := by
  refine ⟨fun L => ⟨fun c k => U2 ((L j).1 - c) ⟨min (oc L i c) 2, pat (oc L i) c, k, 0, 0⟩ (el (Function.update L i (c, 0)) j), fun c k hk b hb => ⟨?_, ?_⟩, fun p => ?_⟩, fun T e a b => ?_⟩
  --> L : Fin N → Pt;  c : C2;  k : ℕ;  hk : k < 3;  b : ℕ;  hb : b < 6
  --> ⊢ (fun c k => U2 ((L j).1 - c) { t := min (oc L i c) 2, m := pat (oc L i) c, k := k, s := 0, y := 0 } (el (Function.update L i (c, 0)) j)) c k 0 0 b + (fun c k => U2 ((L j).1 - c) { t := min (oc L i c) 2, m := pat (oc L i) c, k := k, s := 0, y := 0 } (el (Function.update L i (c, 0)) j)) c ((k + 1) % 3) 1 0 b = 0
  · simp only [U2, ← sum_add_distrib, ← mul_add]
    --> ⊢ ∑ x ∈ range 15, YY ((L j).1 - c) (min (oc L i c) 2) (el (Function.update L i (c, 0)) j) x * (Vc (cl (min (oc L i c) 2) (pat (oc L i) c)) k x 0 0 b + Vc (cl (min (oc L i c) 2) (pat (oc L i) c)) ((k + 1) % 3) x 1 0 b) = 0
    exact sum_eq_zero fun a h => mul_eq_zero_of_right _ (F.v1 _ (cl_lt (by omega) _) k hk a (mem_range.1 h) b hb).1
  --> L : Fin N → Pt;  c : C2;  k : ℕ;  hk : k < 3;  b : ℕ;  hb : b < 6
  --> ⊢ ∑ i_1 ∈ range 6, (fun c k => U2 ((L j).1 - c) { t := min (oc L i c) 2, m := pat (oc L i) c, k := k, s := 0, y := 0 } (el (Function.update L i (c, 0)) j)) c k 0 i_1 b + ∑ i_1 ∈ range 6, (fun c k => U2 ((L j).1 - c) { t := min (oc L i c) 2, m := pat (oc L i) c, k := k, s := 0, y := 0 } (el (Function.update L i (c, 0)) j)) (c + off (er k)) ((k + 1) % 3) 1 i_1 b = 0
  · rw [flux F _ _ _ _ _ _ _ _ _ hk (by simp) hb, flux F _ _ _ _ _ _ _ _ _ (by omega) (by simp) hb]
    --> ⊢ ((if b = 0 ∧ oc L i c = 0 ∧ oc L i (c + off (wr (2 * k + 0))) = 0 then YY ((L j).1 - c) 0 (el (Function.update L i (c, 0)) j) (9 + (2 * k + 0)) else 0) + if b = 0 ∧ oc L i (c + off (er k)) = 0 ∧ oc L i (c + off (er k) + off (wr (2 * ((k + 1) % 3) + 1))) = 0 then YY ((L j).1 - (c + off (er k))) 0 (el (Function.update L i (c + off (er k), 0)) j) (9 + (2 * ((k + 1) % 3) + 1)) else 0) = 0
    simp only [add_zero, F.w3.2 k hk, off_neg (er_lt k), add_neg_cancel_right, @and_comm _ (oc L i c = 0)]
    --> ⊢ ((if b = 0 ∧ oc L i c = 0 ∧ oc L i (c + off (er k)) = 0 then YY ((L j).1 - c) 0 (el (Function.update L i (c, 0)) j) (9 + 2 * k) else 0) + if b = 0 ∧ oc L i c = 0 ∧ oc L i (c + off (er k)) = 0 then … else 0) = 0
    split_ifs with z; swap; /-> z : ¬(b = 0 ∧ oc L i c = 0 ∧ oc L i (c + off (er k)) = 0)  ⊢ 0 + 0 = 0 -/ · simp
    --> z : b = 0 ∧ oc L i c = 0 ∧ oc L i (c + off (er k)) = 0
    --> ⊢ YY ((L j).1 - c) 0 (el (Function.update L i (c, 0)) j) (9 + 2 * k) + YY ((L j).1 - (c + off (er k))) 0 (el (Function.update L i (c + off (er k), 0)) j) (9 + (2 * ((k + 1) % 3) + 1)) = 0
    have u : c ≠ (L j).1 := fun e => oc_pos L h (e ▸ z.2.1)
    have v : c + off (er k) ≠ (L j).1 := fun e => oc_pos L h (e ▸ z.2.2)
    have t {c} (a : c ≠ (L j).1) : (el (Function.update L i (c, 0)) j).t = min (oc L i (L j).1 - 1) 2 := by simp only [el]; rw [oc_oc _ i]; /-> ⊢ min (oc (Function.update L i (c, 0)) i (Function.update L i (c, 0) j).1 - if (Function.update L i (c, 0) i).1 = (Function.update L i (c, 0) j).1 then 0 else 1) 2 = min (oc L i (L j).1 - 1) 2 -/ simp [oc_up, h, a]
    simp only [YY, ← sum_add_distrib, t u, t v, ← sub_sub]
    --> ⊢ ∑ x ∈ range 30, ((ex ((L j).1 - c) fun x_1 => An 0 (min (oc L i (L j).1 - 1) 2) x_1 (9 + 2 * k) x) * (el (Function.update L i (c, 0)) j).z x + (ex ((L j).1 - c - off (er k)) fun x_1 => An 0 (min (oc L i (L j).1 - 1) 2) x_1 (9 + (2 * ((k + 1) % 3) + 1)) x) * ….z x) = 0
    exact sum_eq_zero fun b hb => an1 F (by omega) hk (mem_range.1 hb) (sub_ne_zero.2 u.symm) (mt sub_eq_iff_eq_add'.1 v.symm) _ _ fun e => by simp [El.z, e, El.f, el, h]
  --> L : Fin N → Pt;  p : Pt
  --> ⊢ U1 i j (Function.update L i p) = (fun c k => U2 ((L j).1 - c) { t := min (oc L i c) 2, m := pat (oc L i) c, k := k, s := 0, y := 0 } (el (Function.update L i (c, 0)) j)) p.1 p.2.1
  · have : oc (Function.update L i p) j = oc (Function.update L i (p.1, 0)) j := funext fun c => sum_congr rfl fun k _ => by by_cases h : k = i <;> simp [h]
    simp only [U1, el, oc_up, Function.update_self, Function.update_of_ne h, this]; rfl
  --> T : Fin N → Tile;  e a b : ℕ
  --> ⊢ Continuous fun x => U1 i j (fun j => ((T j).1, ↑(T j).2, ls (T j) (x j))) e a b
  · let L (j : Fin N) : Pt := ((T j).1, (T j).2, 0)
    suffices h : ∀ d g t m k, Continuous fun u : ℝ × ℝ => U2 d g ⟨t, m, k, u.1, u.2⟩ e a b from
      (h ((T j).1 - (T i).1) (el L i) (el L j).t (el L j).m (T j).2).comp ((ls_c (T j)).comp (continuous_apply j))
    intro d g t m k
    --> d : C2;  g : El;  t m k : ℕ
    unfold U2 YY El.z El.g El.d El.f El.Φ; dsimp only
    --> ⊢ Continuous fun u => ∑ a_1 ∈ range 15, (∑ b ∈ range 30, (ex d fun x => An g.t t x a_1 b) * if b < 15 then ff k b u.1 u.2 else DV 6 (Vc (cl t m) k (b - 15)) u.1 u.2 fun x => -2 * FV 10 (FF t m k) u.1 u.2 x) * Vc (cl g.t g.m) g.k a_1 e a b
    refine continuous_finsetSum _ fun _ _ => .mul_const (continuous_finsetSum _ fun _ _ => .const_mul ?_ _) _
    --> x✝² : x✝³ ∈ range 15;  x✝ : x✝¹ ∈ range 30
    --> ⊢ Continuous fun u => if x✝¹ < 15 then ff k x✝¹ u.1 u.2 else DV 6 (Vc (cl t m) k (x✝¹ - 15)) u.1 u.2 …
    split_ifs <;> simp only [ff_eq, DV, Dv, PD, BF, sum_range_succ, sum_range_zero, FV, if_true, one_ne_zero, if_false] <;> fun_prop
lemma two {e f : El} (he : e.ok) (hf : f.ok) {r} (hr : r < 289) (o : ¬(r = 144 ∧ (f.t ≠ e.t ∨ e.t = 0))) (p q) : side e f p q r + side f e q p (288-r) ≤ wc (r2 r e.k f.k e.s e.y f.s f.y) := by
  have hr' : 288 - r < 289 := by omega
  have o' : ¬(288-r = 144 ∧ (e.t ≠ f.t ∨ f.t = 0)) := by omega
  have s (e u w) : sv e u w < u/2+1 := by unfold sv; /-> ⊢ (if 0 ≤ alf e.t w e.k e.s e.y then u / 2 else 0) < u / 2 + 1 -/ split_ifs <;> simp
  refine le_trans ?_ (pair F he hf hr o (s e _ (wo r)) (s f _ (wo (288-r))))
  --> ⊢ … ≤ Psi e.t f.t r e.k f.k (sv e f.t (wo r)) (sv f e.t (wo (288 - r))) e.s e.y f.s f.y
  have m {e f : El} (he : e.ok) (hf : f.ok) {r} (hr : r < 289) (o) {a b} (x : a ∈ range 15) (y : b ∈ range 15) := (F.m1 _ he.1 _ hf.1 r hr).resolve_left o a (mem_range.1 x) b (mem_range.1 y)
  --> m : ∀ {e f : El}, e.ok → f.ok → ∀ {r : ℕ}, r < 289 → ¬(r = 144 ∧ (f.t ≠ e.t ∨ e.t = 0)) → ∀ {a b : ℕ}, a ∈ range 15 → b ∈ range 15 → Ms e.t f.t r (15 + a) (15 + b) = 0 ∧ Ms e.t f.t r (30 + a) (30 + b) = 0 ∧ ((f.t = e.t ∧ ac e.t (wo r) = 1) ∧ a < 9 ∨ Ms e.t f.t r (15 + a) b = 0)
  have a : BF 45 (Ms e.t f.t r) (e.Z p) (f.Z q) + xi e f p r - nul e f p r - fBf e.t f.t r e.k f.k e.s e.y f.s f.y = nul f e q (288-r) - xi f e q (288-r) := by
    conv_rhs => simp only [nul, xi, sum_z, sum_mul, ← sum_sub_distrib]; rw [sum_comm]
    --> ⊢ … = ∑ y ∈ range 15, ∑ x ∈ range 15, ((An f.t e.t (288 - r) x y * e.f y + An f.t e.t (288 - r) x (15 + y) * e.g y) * f.d q x - (f.d q x - f.g x) * Ms f.t e.t (288 - r) (15 + x) y * e.f y)
    simp only [BF, mul_assoc, ← mul_sum]; simp only [mul_comm (e.Z p _), sum_Z]
    simp only [fBf_eq, BF, nul, xi, sum_z, sum_mul, ← sum_sub_distrib, ← sum_add_distrib]
    refine sum_congr rfl fun a x => sum_congr rfl fun b y => ?_
    --> a : ℕ;  x : a ∈ range 15;  b : ℕ;  y : b ∈ range 15  ⊢ (long)
    simp only [An, Ms_T hr, mem_range.1 x, mem_range.1 y, if_true, (m he hf hr o x y).1, (m he hf hr o x y).2.1, El.f, ite_self]; ring
  have b {e f : El} (he : e.ok) (hf : f.ok) {r} (hr : r < 289) (o : ¬(r = 144 ∧ (f.t ≠ e.t ∨ e.t = 0))) (p) : 0 ≤ xi e f p r +
      if f.t = e.t ∧ ac e.t (wo r) = 1 then BF 2 (Th (wo r) e.k) (e.q p) (e.q p) + ∑ c ∈ range 2, hh e.t f.t r e.k f.k c e.s e.y f.s f.y ^ 2 else 0 := by
    split_ifs with h; swap
    --> h : ¬(f.t = e.t ∧ ac e.t (wo r) = 1)  ⊢ 0 ≤ xi e f p r + 0
    · rw [add_zero]; /-> ⊢ 0 ≤ xi e f p r -/ exact sum_nonneg fun a x => sum_nonneg fun b y => by simp [(m he hf hr o x y).2.2.resolve_left (h ·.1)]
    --> h : f.t = e.t ∧ ac e.t (wo r) = 1  ⊢ 0 ≤ xi e f p r + (… + …)
    let v (c) := ∑ b ∈ range 15, ∑ a ∈ range 9, FV 6 (vd 0 e.k a) e.s e.y c * Ms e.t f.t r (15+a) b * f.f b
    have u := psd_blk (n := 2) (C := fun a b => ∑ c ∈ range 2, Ev (wo r) e.k c a * Ev (wo r) e.k c b) (((F.m3 _ he.1 _ (by have := h.2; simp [ac] at this; omega)).neg_resolve_left h.2).2 _ he.2.2.1) (e.q p) v
    --> u : 0 ≤ BF 2 (Th (wo r) e.k) (e.q p) (e.q p) + 2 * BF 2 Me (e.q p) v + BF 2 (fun a b => ∑ c ∈ range 2, Ev (wo r) e.k c a * Ev (wo r) e.k c b) v v
    have x (c) : hh e.t f.t r e.k f.k c e.s e.y f.s f.y = Ev (wo r) e.k c 0 * v 0 + Ev (wo r) e.k c 1 * v 1 := by
      simp only [hh, v, sum_mul, mul_sum, ← sum_add_distrib]; congr! 2; simp [ve_eq, FV, El.f]; /-> a✝¹ : x✝¹ ∈ range 15;  a✝ : x✝ ∈ range 9  ⊢ (Ev (wo r) e.k c 0 * PE 6 (vd 0 e.k x✝ 0) e.s e.y + Ev (wo r) e.k c 1 * PE 6 (vd 0 e.k x✝ 1) e.y e.s) * Ms e.t f.t r (15 + x✝) x✝¹ * ff f.k x✝¹ f.s f.y = Ev (wo r) e.k c 0 * (PE 6 (vd 0 e.k x✝ 0) e.s e.y * Ms e.t f.t r (15 + x✝) x✝¹ * ff f.k x✝¹ f.s f.y) + Ev (wo r) e.k c 1 * (PE 6 (vd 0 e.k x✝ 1) e.y e.s * Ms e.t f.t r (15 + x✝) x✝¹ * ff f.k x✝¹ f.s f.y) -/ ring
    have y : xi e f p r = 2 * BF 2 Me (e.q p) v := by
      rw [xi, sum_comm]; simp only [BF, v, mul_sum, sum_comm (s := range 2) (t := range 15), sum_comm (s := range 2) (t := range 9)]
      --> ⊢ ∑ y ∈ range 15, ∑ x ∈ range 15, (e.d p x - e.g x) * Ms e.t f.t r (15 + x) y * f.f y = ∑ x ∈ range 15, ∑ x_1 ∈ range 9, ∑ x_2 ∈ range 2, ∑ i ∈ range 2, 2 * (e.q p x_2 * Me x_2 i * (FV 6 (vd 0 e.k x_1) e.s e.y i * Ms e.t f.t r (15 + x_1) x * f.f x))
      refine sum_congr rfl fun b y => (sum_subset_zero_on_sdiff (range_mono (by simp)) (fun a x => ?_) fun a x => ?_).symm
      --> b : ℕ;  y : b ∈ range 15;  a : ℕ;  x : a ∈ range 15 \ range 9
      --> ⊢ (e.d p a - e.g a) * Ms e.t f.t r (15 + a) b * f.f b = 0
      · rw [Finset.mem_sdiff] at x; /-> x : a ∈ range 15 ∧ a ∉ range 9 -/ simp [(m he hf hr o x.1 y).2.2.resolve_left fun h => x.2 (mem_range.2 h.2)]
      --> b : ℕ;  y : b ∈ range 15;  a : ℕ;  x : a ∈ range 9
      --> ⊢ ∑ x ∈ range 2, ∑ i ∈ range 2, 2 * (e.q p x * Me x i * (FV 6 (vd 0 e.k a) e.s e.y i * Ms e.t f.t r (15 + a) b * f.f b)) = (e.d p a - e.g a) * Ms e.t f.t r (15 + a) b * f.f b
      have z (c i s y) : PE 6 (Vc c e.k a i) s y = sc c * PE 6 (vd 0 e.k a i) s y := by simp only [PE, Vc, mem_range.1 x, if_true, mul_assoc, ← mul_sum]
      simp [El.g, El.d, DV, BF, sum_range_succ, FV, z, El.q]; ring
    simp [x, y, BF, sum_range_succ] at u ⊢; /-> ⊢ 0 ≤ 2 * (e.q p 0 * Me 0 0 * v 0 + e.q p 0 * Me 0 1 * v 1 + (e.q p 1 * Me 1 0 * v 0 + e.q p 1 * Me 1 1 * v 1)) + (e.q p 0 * Th (wo r) e.k 0 0 * e.q p 0 + e.q p 0 * Th (wo r) e.k 0 1 * e.q p 1 + (e.q p 1 * Th (wo r) e.k 1 0 * e.q p 0 + e.q p 1 * Th (wo r) e.k 1 1 * e.q p 1) + ((Ev (wo r) e.k 0 0 * v 0 + Ev (wo r) e.k 0 1 * v 1) ^ 2 + (Ev (wo r) e.k 1 0 * v 0 + Ev (wo r) e.k 1 1 * v 1) ^ 2)) -/ linarith
  have c := b he hf hr o p; have d := b hf he hr' o' q
  --> c : 0 ≤ xi e f p r + if f.t = e.t ∧ ac e.t (wo r) = 1 then BF 2 (Th (wo r) e.k) (e.q p) (e.q p) + ∑ c ∈ range 2, hh e.t f.t r e.k f.k c e.s e.y f.s f.y ^ 2 else 0
  --> d : 0 ≤ xi f e q (288 - r) + if e.t = f.t ∧ ac f.t (wo (288 - r)) = 1 then BF 2 (Th (wo (288 - r)) f.k) (f.q q) (f.q q) + ∑ c ∈ range 2, hh f.t e.t (288 - r) f.k e.k c f.s f.y e.s e.y ^ 2 else 0
  have i : (e.t = f.t ∧ ac f.t (wo (288-r)) = 1) ↔ f.t = e.t ∧ ac e.t (wo r) = 1 := by rw [ac_neg F hf.1 hr]; clear * -; grind
  unfold Ms at a; rw [BF_div, BF_add, BF_T _ (MM _ _ (288-r))] at a; unfold MM at a
  --> a : (BF 45 (fun a b => Gt e.t f.t r a b + if f.t = e.t ∧ ac e.t (wo r) = 1 then Pd (wo r) a b else 0) (e.Z p) (f.Z q) + BF 45 (fun a b => Gt f.t e.t (288 - r) a b + if e.t = f.t ∧ ac f.t (wo (288 - r)) = 1 then Pd (wo (288 - r)) a b else 0) (f.Z q) (e.Z p)) / 2 + xi e f p r - nul e f p r - … = …
  simp only [side, gain, Psi, i, BF_add, sum_add_distrib] at a d ⊢
  --> a : (BF 45 (Gt e.t f.t r) (e.Z p) (f.Z q) + BF 45 (fun a b => …) (e.Z p) (f.Z q) + (BF 45 (Gt f.t e.t (288 - r)) (f.Z q) (e.Z p) + BF 45 (fun a b => if f.t = e.t ∧ ac e.t (wo r) = 1 then Pd (wo (288 - r)) a b else 0) (f.Z q) (e.Z p))) / 2 + xi e f p r - nul e f p r - … = …
  --> d : 0 ≤ xi f e q (288 - r) + if f.t = e.t ∧ ac e.t (wo r) = 1 then … else 0  ⊢ (long)
  by_cases h : f.t = e.t ∧ ac e.t (wo r) = 1
  --> h : f.t = e.t ∧ ac e.t (wo r) = 1  ⊢ (long)
  · have u := psd_blk (n := 45) ((F.m2 _ he.1 r hr).neg_resolve_left h.2) (e.Z p) (f.Z q)
    --> u : 0 ≤ BF 45 (Dd (wo r)) (e.Z p) (e.Z p) + 2 * BF 45 (Pd (wo r)) (e.Z p) (f.Z q) + BF 45 (Dd (wo (288 - r))) (f.Z q) (f.Z q)
    --> ⊢ (long)
    have v := psd_blk (n := 45) ((F.m2 _ hf.1 _ hr').neg_resolve_left (i.2 h).2) (f.Z q) (e.Z p)
    --> v : 0 ≤ BF 45 (Dd (wo (288 - r))) (f.Z q) (f.Z q) + 2 * BF 45 (Pd (wo (288 - r))) (f.Z q) (e.Z p) + BF 45 (Dd (wo (288 - (288 - r)))) (e.Z p) (e.Z p)
    --> ⊢ (long)
    rw [Nat.sub_sub_self (by omega)] at v
    --> v : 0 ≤ … + BF 45 (Dd (wo r)) (e.Z p) (e.Z p)  ⊢ (long)
    simp only [if_pos h, El.cost] at a c d ⊢; /-> a : (… + BF 45 (fun a b => Pd (wo r) a b) (e.Z p) (f.Z q) + (… + BF 45 (fun a b => Pd (wo (288 - r)) a b) (f.Z q) (e.Z p))) / 2 + xi e f p r - nul e f p r - … = …;  c : 0 ≤ xi e f p r + (… + …);  d : 0 ≤ xi f e q (288 - r) + (… + …)  ⊢ (long) -/ linarith
  --> h : ¬(f.t = e.t ∧ ac e.t (wo r) = 1)  ⊢ (long)
  · simp only [if_neg h, show ∀ n u v, BF n (fun _ _ => 0) u v = 0 by simp [BF], sum_range_zero] at a c d ⊢; /-> a : (… + 0 + (… + 0)) / 2 + xi e f p r - nul e f p r - … = …;  c : 0 ≤ xi e f p r + 0;  d : 0 ≤ xi f e q (288 - r) + 0  ⊢ (long) -/ linarith
lemma gain_le {e : El} (he : e.ok) (p) {w} (hw : w < 19) (n : ℕ) (b : bo e.t e.m w = min n 1) :
    bo e.t e.m w * alf e.t w e.k e.s e.y - us (cl e.t e.m) w * e.cost p w ≤ n * gain e p (min (n - if w = 18 then 0 else 1) 2) w := by
  rw [gain, mul_sub]; apply sub_le_sub
  --> ⊢ … ≤ ↑n * (om … w (sv e (min (n - if w = 18 then 0 else 1) 2) w) * alf e.t w e.k e.s e.y)
  · rw [b, om, sv]; generalize alf e.t w e.k e.s e.y = x; clear * -
    --> x : ℝ
    --> ⊢ ↑(min n 1) * x ≤ ↑n * (↑(if min (n - if w = 18 then 0 else 1) 2 = 2 then if 0 ≤ x then min (n - if w = 18 then 0 else 1) 2 / 2 else 0 else 1) / ↑(if w = 18 then max … 1 else min (n - if w = 18 then 0 else 1) 2 + 1) * x)
    obtain _ | _ | _ | n := n <;> by_cases h : w = 18 <;> by_cases a : 0 ≤ x <;> simp [h, a] <;> first | linarith | nlinarith [n.cast_nonneg (α := ℝ)]
  --> ⊢ (↑n * if min (n - if w = 18 then 0 else 1) 2 = e.t ∧ ac e.t w = 1 then e.cost p w else 0) ≤ us (cl e.t e.m) w * e.cost p w
  rw [us, cl_t]; by_cases h : ac e.t w = 1; swap; /-> h : ¬ac e.t w = 1  ⊢ … ≤ (if ac e.t w = 1 then ↑(bo e.t (cl e.t e.m) w) else 0) * e.cost p w -/ · simp [h]
  --> h : ac e.t w = 1  ⊢ … ≤ (if ac e.t w = 1 then ↑(bo e.t (cl e.t e.m) w) else 0) * e.cost p w
  obtain ⟨u, v⟩ := (F.m3 _ he.1 w hw).neg_resolve_left h
  --> u : psd 45 fun a b => Dd w a b
  --> v : ∀ k < 3, psd 4 fun a b => if a < 2 then if b < 2 then Th w k a b else 2 * Me a (b - 2) else if b < 2 then 0 else ∑ e ∈ range 2, Ev w k e (a - 2) * Ev w k e (b - 2)
  have c : 0 ≤ e.cost p w := add_nonneg (div_nonneg (u _) (by simp)) (by simpa [BF] using psd_blk (n := 2) (C := fun a b => ∑ c ∈ range 2, Ev w e.k c a * Ev w e.k c b) (v _ he.2.2.1) (e.q p) 0)
  rw [if_pos h]; by_cases z : min (n - if w = 18 then 0 else 1) 2 = e.t; swap; /-> z : ¬min (n - if w = 18 then 0 else 1) 2 = e.t  ⊢ … ≤ ↑(bo e.t (cl e.t e.m) w) * e.cost p w -/ · simp [z]; /-> ⊢ 0 ≤ ↑(bo e.t (cl e.t e.m) w) * e.cost p w -/ positivity
  --> z : min (n - if w = 18 then 0 else 1) 2 = e.t  ⊢ … ≤ ↑(bo e.t (cl e.t e.m) w) * e.cost p w
  rw [if_pos ⟨z, h⟩]; gcongr
  --> ⊢ n ≤ bo e.t (cl e.t e.m) w
  obtain ⟨t, w⟩ | ⟨t, w⟩ : e.t = 0 ∧ w < 6 ∨ e.t = 1 ∧ w = 18 := by_contra fun c => by simp [ac, c] at h
  --> ⊢ n ≤ bo e.t (cl e.t e.m) w✝
  · rw [cl, if_pos t, t, bo64 e.t _ _ w]; /-> ⊢ n ≤ bo e.t e.m w✝ -/ split_ifs at z <;> omega
  --> ⊢ n ≤ bo e.t (cl e.t e.m) w✝
  · simp [bo, t, w] at z ⊢; /-> z : min n 2 = 1  ⊢ n ≤ 1 -/ omega
variable (L : Fin N → Pt) (ok : ∀ i, (el L i).ok)
include ok in
lemma part (i p) : bb (el L i).t (el L i).m + par 0 - lfe (el L i).k (el L i).s (el L i).y + GG 0 (el L i).t (el L i).t ((el L i).Z p) ((el L i).Z p) / 2 + 1e-9 * ∑ a ∈ range 45, (el L i).Z p a ^ 2 ≤
    (el L i).loc p + ∑ j ∈ univ.erase i, ex ((L j).1 - (L i).1) fun r => gain (el L i) p (el L j).t (wo r) := by
  grw [← one F (ok i) p, add_assoc _ (Finset.sum _ _), le_add_iff_nonneg_right]
  --> ⊢ 0 ≤ ∑ w ∈ range 19, (us (cl (el L i).t (el L i).m) w * (el L i).cost p w - ↑(bo (el L i).t (el L i).m w) * alf (el L i).t w (el L i).k (el L i).s (el L i).y) + …
  have a (d u) : (ex d fun r => gain (el L i) p u (wo r)) = ∑ w ∈ range 19, if d = off (wr w) then gain (el L i) p u w else 0 := by
    rw [ex_sum]; have w1 (w) (h : w ∈ range 19) := F.w1 w (mem_range.1 h)
    --> w1 : ∀ w ∈ range 19, wr w < 289 ∧ wo (wr w) = w
    --> ⊢ (∑ r ∈ range 289, if d = off r then gain (el L i) p u (wo r) else 0) = …
    refine (sum_of_injOn wr (fun a x b y e => by rw [← (w1 a x).2, e, (w1 b y).2]) (fun w h => mem_range.2 (w1 w h).1) (fun r h e => ?_) fun w h => by rw [(w1 w h).2]).symm
    --> r : ℕ;  h : r ∈ range 289;  e : r ∉ wr '' ↑(range 19)
    --> ⊢ (if d = off r then gain (el L i) p u (wo r) else 0) = 0
    simp [(F.w2 r (mem_range.1 h)).1.resolve_right fun a => e ⟨_, mem_range.2 a.1, a.2⟩, gain, alf_eq, ac]
  simp only [a]; rw [sum_comm, ← sum_add_distrib]; refine sum_nonneg fun w h => ?_
  --> w : ℕ;  h : w ∈ range 19
  --> ⊢ 0 ≤ … - … + ∑ x ∈ univ.erase i, if (L x).1 - (L i).1 = off (wr w) then gain (el L i) p (el L x).t w else 0
  rw [mem_range] at h
  --> h : w < 19
  have := gain_le F (ok i) p h _ (bo_pat F _ _ _ _ h (by simp [el]))
  --> this : ↑(bo (el L i).t (el L i).m w) * alf (el L i).t w (el L i).k (el L i).s (el L i).y - us (cl (el L i).t (el L i).m) w * (el L i).cost p w ≤ ↑(oc L i ((L i).1 + off (wr w))) * gain (el L i) p (min (oc L i ((L i).1 + off (wr w)) - if w = 18 then 0 else 1) 2) w
  rw [← neg_le_iff_add_nonneg', neg_sub]; refine this.trans_eq ?_
  --> ⊢ ↑(oc L i ((L i).1 + off (wr w))) * gain (el L i) p (min (oc L i ((L i).1 + off (wr w)) - if w = 18 then 0 else 1) 2) w = …
  conv_lhs => enter [1]; rw [oc]
  --> ⊢ ↑(∑ j ∈ univ.erase i, if (L j).1 = (L i).1 + off (wr w) then 1 else 0) * … = …
  rw [Nat.cast_sum, sum_mul]; refine sum_congr rfl fun j _ => ?_
  --> j : Fin N;  x✝ : j ∈ univ.erase i
  --> ⊢ ↑(if (L j).1 = (L i).1 + off (wr w) then 1 else 0) * … = if (L j).1 - (L i).1 = off (wr w) then gain (el L i) p (el L j).t w else 0
  by_cases e : (L j).1 = (L i).1 + off (wr w); swap; /-> e : ¬(L j).1 = (L i).1 + off (wr w) -/ · simp [e, sub_eq_iff_eq_add']
  --> e : (L j).1 = (L i).1 + off (wr w)
  rw [show (el L j).t = _ from congrArg (min · 2) (oc_oc L i j)]; /-> ⊢ … = if (L j).1 - (L i).1 = off (wr w) then gain (el L i) p (min (oc L i (L j).1 - if (L i).1 = (L j).1 then 0 else 1) 2) w else 0 -/ simp [e, wr_z F h]
include ok in
lemma alg (p : Fin N → ℕ → ℝ) (D : Fin N → Fin N → ℝ) (s : ∀ i j, D i j = D j i) (h : ∀ i j r, (L j).1 - (L i).1 = off r → D i j = r2 r (el L i).k (el L j).k (el L i).s (el L i).y (el L j).s (el L j).y) :
    ∑ i, (bb (el L i).t (el L i).m + par 0 - lfe (el L i).k (el L i).s (el L i).y + ((∑ j, GG ((L j).1 - (L i).1) (el L i).t (el L j).t ((el L i).Z (p i)) ((el L j).Z (p j))) / 2 + 1e-9 * ∑ a ∈ range 45, (el L i).Z (p i) a ^ 2)) ≤
    ∑ i, ((el L i).loc (p i) + ∑ j ∈ univ.erase i, (wc (D i j) / 2 + DL 6 (U1 i j L) (L i) (p i))) := by
  let f (i j) := wc (D i j) / 2 - ex ((L j).1 - (L i).1) (side (el L i) (el L j) (p i) (p j))
  have a : 0 ≤ ∑ i, ∑ j ∈ univ.erase i, (f i j + f j i) := sum_nonneg fun i _ => sum_nonneg fun j hj => by
    --> i : Fin N;  x✝ : i ∈ univ;  j : Fin N;  hj : j ∈ univ.erase i  ⊢ 0 ≤ f i j + f j i
    simp only [f, s j i]; rw [← neg_sub (L j).1 (L i).1, ex_neg]
    --> ⊢ 0 ≤ wc (D i j) / 2 - ex ((L j).1 - (L i).1) (side (el L i) (el L j) (p i) (p j)) + (wc (D i j) / 2 - ex ((L j).1 - (L i).1) fun r => side (el L j) (el L i) (p j) (p i) (288 - r))
    obtain ⟨r, hr, e⟩ | e := off_cases ((L j).1 - (L i).1); swap; /-> e : (∀ (f : ℕ → ℝ), ex ((L j).1 - (L i).1) f = 0) ∧ ∀ (f : ℕ → ℝ), ex (-((L j).1 - (L i).1)) f = 0 -/ · simp [e.1, wc_nn]
    --> r : ℕ;  hr : r < 289;  e : (L j).1 - (L i).1 = off r
    rw [e, ex_off hr, ex_off hr, h i j r e]
    --> ⊢ 0 ≤ wc (r2 r (el L i).k (el L j).k (el L i).s (el L i).y (el L j).s (el L j).y) / 2 - side (el L i) (el L j) (p i) (p j) r + (wc (r2 r (el L i).k (el L j).k (el L i).s (el L i).y (el L j).s (el L j).y) / 2 - …)
    refine le_trans (sub_nonneg.2 (two F (ok i) (ok j) hr ?_ (p i) (p j))) (by linarith)
    --> ⊢ ¬(r = 144 ∧ ((el L j).t ≠ (el L i).t ∨ (el L i).t = 0))
    rintro ⟨rfl, z⟩; rw [off0, sub_eq_zero] at e
    --> z : (el L j).t ≠ (el L i).t ∨ (el L i).t = 0;  hr : 144 < 289;  e : (L j).1 = (L i).1  ⊢ False
    have := oc_pos L (ne_of_mem_erase hj); simp only [el] at z; rw [oc_oc L i j] at z; rw [e] at z this; /-> z : min (oc L i (L i).1 - if (L i).1 = (L i).1 then 0 else 1) 2 ≠ min (oc L i (L i).1) 2 ∨ min (oc L i (L i).1) 2 = 0;  this : oc L i (L i).1 ≠ 0 -/ simp [this] at z
  simp only [sum_add_distrib] at a
  --> a : 0 ≤ ∑ x, ∑ x_1 ∈ univ.erase x, f x x_1 + ∑ x, ∑ x_1 ∈ univ.erase x, f x_1 x
  rw [sum_comm' (f := fun i j => f j i) (t' := univ) (s' := univ.erase) (by simp [eq_comm]), nonneg_add_self_iff] at a
  --> a : 0 ≤ ∑ x, ∑ x_1 ∈ univ.erase x, f x x_1
  refine (le_add_of_nonneg_right a).trans ?_
  --> ⊢ … + ∑ x, ∑ x_1 ∈ univ.erase x, f x x_1 ≤ …
  rw [← sum_add_distrib]; refine sum_le_sum fun i hi => ?_
  --> i : Fin N;  hi : i ∈ univ  ⊢ … + … + ∑ x ∈ univ.erase i, f i x ≤ (el L i).loc (p i) + …
  have b (j) : f i j = wc (D i j) / 2 + DL 6 (U1 i j L) (L i) (p i) - GG ((L j).1 - (L i).1) (el L i).t (el L j).t ((el L i).Z (p i)) ((el L j).Z (p j)) / 2 - ex ((L j).1 - (L i).1) fun r => gain (el L i) (p i) (el L j).t (wo r) := by
    rw [show DL 6 (U1 i j L) (L i) (p i) = _ from U2_eq _ (el L i) _ _]; simp only [f, GG, ex, side]; split_ifs <;> ring
  rw [← sum_erase_add _ _ hi]; simp only [b, sum_sub_distrib, ← sum_div, sub_self]; linarith [part F L ok i (p i)]
variable {S : Finset C2} {θ : C2 → ℝ} (C : Cut S θ)
include C
lemma mean1 {e : El} (he : e.ok) (c p) : (∑ d ∈ S, (GG (d - c) e.t 3 (e.Z p) (fun _ => -θ d) + GG (c - d) 3 e.t (fun _ => -θ d) (e.Z p))) / 2 + (θ c * lfe e.k e.s e.y - 45e-9) ≤ 1e-9 * ∑ a ∈ range 45, e.Z p a ^ 2 := by
  have a (d) : (GG (d - c) e.t 3 (e.Z p) (fun _ => -θ d) + GG (c - d) 3 e.t (fun _ => -θ d) (e.Z p)) / 2 = ∑ a ∈ range 45, -e.Z p a * (θ d * ex (d - c) (gb e.t · a)) := by
    rw [GG, GG, ← neg_sub d c, ex_neg]; unfold ex; split_ifs; swap; /-> h✝ : ¬inr (d - c)  ⊢ (0 + 0) / 2 = ∑ x ∈ range 45, -e.Z p x * (θ d * 0) -/ · simp
    --> h✝ : inr (d - c)
    --> ⊢ ((fun r => BF 45 (Gt e.t 3 r) (e.Z p) fun x => -θ d) (ro (d - c)) + (fun r => BF 45 (Gt 3 e.t (288 - r)) (fun x => -θ d) (e.Z p)) (ro (d - c))) / 2 = ∑ x ∈ range 45, -e.Z p x * (θ d * (fun x_1 => gb e.t x_1 x) (ro (d - c)))
    dsimp only; rw [← BF_T _ (Gt 3 _ _)]; simp only [BF, gb, ← sum_add_distrib, sum_div, mul_sum]; congr! 2; /-> x✝¹ : ℕ;  a✝¹ : x✝¹ ∈ range 45;  x✝ : ℕ;  a✝ : x✝ ∈ range 45  ⊢ (e.Z p x✝¹ * Gt e.t 3 (ro (d - c)) x✝¹ x✝ * -θ d + e.Z p x✝¹ * Gt 3 e.t (288 - ro (d - c)) x✝ x✝¹ * -θ d) / 2 = -e.Z p x✝¹ * (θ d * ((Gt e.t 3 (ro (d - c)) x✝¹ x✝ + Gt 3 e.t (288 - ro (d - c)) x✝ x✝¹) / 2)) -/ ring
  --> a : ∀ (d : C2), ((GG (d - c) e.t 3 (e.Z p) fun x => -θ d) + GG (c - d) 3 e.t (fun x => -θ d) (e.Z p)) / 2 = ∑ a ∈ range 45, -e.Z p a * (θ d * ex (d - c) fun x => gb e.t x a)
  have b : lfe e.k e.s e.y = ∑ a ∈ range 45, (if a < 15 then lf a else 0) * e.Z p a := by
    rw [sum_Z]; /-> ⊢ lfe e.k e.s e.y = ∑ a ∈ range 15, ((if a < 15 then lf a else 0) * e.f a + (if 15 + a < 15 then lf (15 + a) else 0) * e.g a + (if 30 + a < 15 then lf (30 + a) else 0) * e.d p a) -/ exact sum_congr rfl fun a h => by simp [mem_range.1 h, El.f, show ¬30+a < 15 by omega]
  simp only [sum_div, a]; rw [sum_comm]; simp only [← mul_sum, ex_fin S θ C.z]
  --> ⊢ ∑ x ∈ range 45, -e.Z p x * ∑ r ∈ range 289, θ (c + off r) * gb e.t r x + (θ c * lfe e.k e.s e.y - 45e-9) ≤ 1e-9 * ∑ a ∈ range 45, e.Z p a ^ 2
  rw [b, show (45e-9:ℝ) = ∑ a ∈ range 45, 1e-9 by norm_num, mul_sum, mul_sum, ← sum_sub_distrib, ← sum_add_distrib]
  --> ⊢ ∑ x ∈ range 45, (… + (θ c * ((if x < 15 then lf x else 0) * e.Z p x) - 1e-9)) ≤ ∑ i ∈ range 45, 1e-9 * e.Z p i ^ 2
  refine sum_le_sum fun a h => ?_
  --> a : ℕ;  h : a ∈ range 45
  --> ⊢ -e.Z p a * ∑ r ∈ range 289, θ (c + off r) * gb e.t r a + (θ c * ((if a < 15 then lf a else 0) * e.Z p a) - 1e-9) ≤ 1e-9 * e.Z p a ^ 2
  have := abs_le.1 (slow _ _ _ _ (C.i c) (C.l c) (F.g3 _ he.1 a (mem_range.1 h)))
  --> this : (-1e-9 ≤ ∑ r ∈ range 289, θ (c + off r) * gb e.t r a - θ c * if a < 15 then lf a else 0) ∧ (∑ r ∈ range 289, θ (c + off r) * gb e.t r a - θ c * if a < 15 then lf a else 0) ≤ 1e-9
  generalize e.Z p a = z; /-> z : ℝ  ⊢ -z * … + (θ c * ((if a < 15 then lf a else 0) * z) - 1e-9) ≤ 1e-9 * z ^ 2 -/ nlinarith [sq_nonneg (z+1), sq_nonneg (z-1)]
lemma mean2 (c) : ∑ d ∈ S, GG (d - c) 3 3 (fun _ => -θ c) (fun _ => -θ d) ≤ par 2 + 1e-9 := by
  have a (d) : GG (d - c) 3 3 (fun _ => -θ c) (fun _ => -θ d) = θ c * (θ d * ex (d - c) gg) := by
    unfold GG ex; split_ifs; swap; /-> h✝ : ¬inr (d - c)  ⊢ 0 = θ c * (θ d * 0) -/ · simp
    --> h✝ : inr (d - c)
    --> ⊢ (fun r => BF 45 (Gt 3 3 r) (fun x => -θ c) fun x => -θ d) (ro (d - c)) = θ c * (θ d * gg (ro (d - c)))
    simp only [BF, gg, mul_sum]; congr! 2; /-> x✝¹ : ℕ;  a✝¹ : x✝¹ ∈ range 45;  x✝ : ℕ;  a✝ : x✝ ∈ range 45  ⊢ -θ c * Gt 3 3 (ro (d - c)) x✝¹ x✝ * -θ d = θ c * (θ d * Gt 3 3 (ro (d - c)) x✝¹ x✝) -/ ring
  --> a : ∀ (d : C2), (GG (d - c) 3 3 (fun x => -θ c) fun x => -θ d) = θ c * (θ d * ex (d - c) gg)
  simp only [a, ← mul_sum, ex_fin S θ C.z]
  --> ⊢ θ c * ∑ r ∈ range 289, θ (c + off r) * gg r ≤ par 2 + 1e-9
  obtain ⟨u, v⟩ := C.i c; have := F.g4.2.1
  --> u : 0 ≤ θ c;  v : θ c ≤ 1;  this : 0 ≤ par 2
  grw [sub_le_iff_le_add'.1 (abs_le.1 (slow _ _ _ _ (C.i c) (C.l c) F.g4.1)).2, v]; /-> ⊢ 1 * (θ c * par 2 + 1e-9) ≤ par 2 + 1e-9 -/ nlinarith
include ok in
lemma mean (p : Fin N → ℕ → ℝ) : ∑ i, (θ (L i).1 * lfe (el L i).k (el L i).s (el L i).y - 45e-9) - #S * (par 2 + 1e-9) / 2 ≤
    ∑ i, ((∑ j, GG ((L j).1 - (L i).1) (el L i).t (el L j).t ((el L i).Z (p i)) ((el L j).Z (p j))) / 2 + 1e-9 * ∑ a ∈ range 45, (el L i).Z (p i) a ^ 2) := by
  have a := gpsd F (univ.disjSum S) (Sum.elim (fun i => (L i).1) id) (Sum.elim (fun i => (el L i).t) fun _ => 3) (Sum.elim (fun i => (el L i).Z (p i)) fun c _ => -θ c)
  --> a : 0 ≤ ∑ i ∈ univ.disjSum S, ∑ j ∈ univ.disjSum S, GG (Sum.elim (fun i => (L i).1) id j - Sum.elim (fun i => (L i).1) id i) (Sum.elim (fun i => (el L i).t) (fun x => 3) i) (Sum.elim (fun i => (el L i).t) (fun x => 3) j) (Sum.elim (fun i => (el L i).Z (p i)) (fun c x => -θ c) i) (Sum.elim (fun i => (el L i).Z (p i)) (fun c x => -θ c) j)
  have b := sum_le_sum (s := univ) fun i _ => mean1 F C (ok i) (L i).1 (p i)
  --> b : ∑ i, ((∑ d ∈ S, ((GG (d - (L i).1) (el L i).t 3 ((el L i).Z (p i)) fun x => -θ d) + GG ((L i).1 - d) 3 (el L i).t (fun x => -θ d) ((el L i).Z (p i)))) / 2 + (θ (L i).1 * lfe (el L i).k (el L i).s (el L i).y - 45e-9)) ≤ ∑ i, 1e-9 * ∑ a ∈ range 45, (el L i).Z (p i) a ^ 2
  have c := sum_le_card_nsmul S _ _ fun c _ => mean2 F C c
  --> c : (∑ c ∈ S, ∑ d ∈ S, GG (d - c) 3 3 (fun x => -θ c) fun x => -θ d) ≤ #S • (par 2 + 1e-9)
  simp only [sum_disjSum, Sum.elim_inl, Sum.elim_inr, id, sum_add_distrib, ← sum_div, nsmul_eq_mul, sum_comm (s := S) (t := (univ : Finset (Fin N)))] at a b c ⊢; linarith
lemma tele : -(#S * (par 1 + 1e-9)) ≤ ∑ i, θ (L i).1 * bb (el L i).t (el L i).m := by
  let f (k e c) := tau (key k e (min (cnt L c) 1) (pat (cnt L) c))
  have a (k) (h : k ∈ range 3) : ∑ c ∈ S, θ c * (f k 0 c - f k 1 c) ≤ #S • 1e-10 := by
    rw [mem_range] at h
    --> h : k < 3
    have : ∑ c ∈ S, θ c * f k 1 c = ∑ c ∈ S, θ (c + off (er k)) * f k 0 c := by
      rw [← tsum_eq_sum (L := .unconditional _) fun c h => by simp [C.z c h], ← (Equiv.addRight (off (er k))).tsum_eq, tsum_eq_sum (s := S) fun c h => by simp [C.s c h _ (er_lt k)]]
      --> ⊢ ∑ b ∈ S, θ ((Equiv.addRight (off (er k))) b) * f k 1 ((Equiv.addRight (off (er k))) b) = …
      simp [f, key_eq F _ _ _ h]
    simp only [mul_sub]; rw [sum_sub_distrib, this, ← sum_sub_distrib]
    --> ⊢ ∑ x ∈ S, (θ x * f k 0 x - θ (x + off (er k)) * f k 0 x) ≤ #S • 1e-10
    refine sum_le_card_nsmul _ _ _ fun c _ => (le_abs_self _).trans ?_
    --> c : C2;  x✝ : c ∈ S  ⊢ |θ c * f k 0 c - θ (c + off (er k)) * f k 0 c| ≤ 1e-10
    simp only [f]; grw [← sub_mul, abs_mul, abs_sub_comm, C.l c _ (er_lt k), F.t2 _ (pat_lt ..) k h (min (cnt L c) 1) (by omega)]; /-> ⊢ 1e-12 * 100 ≤ 1e-10 -/ norm_num
  replace a := sum_le_card_nsmul _ _ _ a
  --> a : ∑ x ∈ range 3, ∑ c ∈ S, θ c * (f x 0 c - f x 1 c) ≤ #(range 3) • #S • 1e-10
  rw [sum_comm] at a
  --> a : ∑ y ∈ S, ∑ x ∈ range 3, θ y * (f x 0 y - f x 1 y) ≤ #(range 3) • #S • 1e-10
  let g (c) := θ c * bb (min (cnt L c - 1) 2) (pat (cnt L) c)
  have b (i) : θ (L i).1 * bb (el L i).t (el L i).m = ∑ c ∈ S, (if (L i).1 = c then 1 else 0 : ℕ) * g c := by
    have : pat (cnt L) (L i).1 = pat (oc L i) (L i).1 := sum_congr rfl fun w h => by
      --> w : ℕ;  h : w ∈ range 18
      --> ⊢ 2 ^ w * min (cnt L ((L i).1 + off (wr w))) 1 = 2 ^ w * min (oc L i ((L i).1 + off (wr w))) 1
      rw [mem_range] at h; /-> h : w < 18 -/ simp [cnt_oc L i, wr_z F (Nat.lt_succ_of_lt h), h.ne]
    by_cases h : (L i).1 ∈ S <;> simp [h, g, el, this, cnt_oc L i, C.z]
  have c (c) (_ : c ∈ S) : -par 1 ≤ cnt L c * g c + θ c * TT (min (cnt L c) 1) (pat (cnt L) c) := by
    obtain ⟨u, v, w⟩ := F.t1 _ (pat_lt (cnt L) c)
    --> u : 0 ≤ TT 0 (pat (cnt L) c) + par 1;  v : 0 ≤ bb 2 (pat (cnt L) c)
    --> w : ∀ t < 3, 0 ≤ (↑t + 1) * bb t (pat (cnt L) c) + TT 1 (pat (cnt L) c) + par 1 ∧ par 3 ≤ bb t (pat (cnt L) c) + W0
    simp only [g]; generalize pat (cnt L) c = m at *; generalize cnt L c = n
    --> m : ℕ;  u : 0 ≤ TT 0 m + par 1;  v : 0 ≤ bb 2 m
    --> w : ∀ t < 3, 0 ≤ (↑t + 1) * bb t m + TT 1 m + par 1 ∧ par 3 ≤ bb t m + W0;  n : ℕ
    --> ⊢ -par 1 ≤ ↑n * (θ c * bb (min (n - 1) 2) m) + θ c * TT (min n 1) m
    suffices -par 1 ≤ n * bb (min (n-1) 2) m + TT (min n 1) m by nlinarith [(C.i c).1, (C.i c).2, F.g4.2.2]
    have := (w (min (n-1) 2) (by omega)).1
    --> this : 0 ≤ (↑(min (n - 1) 2) + 1) * bb (min (n - 1) 2) m + TT 1 m + par 1
    obtain _ | _ | _ | n := n <;> simp at this ⊢ <;> first | linarith | nlinarith [n.cast_nonneg (α := ℝ)]
  replace c := card_nsmul_le_sum _ _ _ c
  --> c : #S • -par 1 ≤ ∑ x ∈ S, (↑(cnt L x) * g x + θ x * TT (min (cnt L x) 1) (pat (cnt L) x))
  simp only [b]; rw [sum_comm]; simp only [← sum_mul, ← Nat.cast_sum, ← cnt.eq_1]
  --> ⊢ -(↑(#S) * (par 1 + 1e-9)) ≤ ∑ x ∈ S, ↑(cnt L x) * g x
  simp only [TT, f, ← mul_sum, sum_add_distrib, nsmul_eq_mul, card_range] at a c
  --> a : ∑ x ∈ S, θ x * ∑ i ∈ range 3, (tau (key i 0 (min (cnt L x) 1) (pat (cnt L) x)) - tau (key i 1 (min (cnt L x) 1) (pat (cnt L) x))) ≤ ↑3 * (↑(#S) * 1e-10)
  --> c : ↑(#S) * -par 1 ≤ ∑ x ∈ S, ↑(cnt L x) * g x + ∑ x ∈ S, θ x * ∑ k ∈ range 3, (tau (key k 0 (min (cnt L x) 1) (pat (cnt L) x)) - tau (key k 1 (min (cnt L x) 1) (pat (cnt L) x)))
  push_cast at a; /-> a : … ≤ 3 * (↑(#S) * 1e-10) -/ linarith [(#S).cast_nonneg (α := ℝ)]
end Lo
end
end

section
open MeasureTheory Real Filter Topology Finset Numerics
noncomputable section
namespace Lo
def dd (n : ℕ) (c : C2) : ℤ := max (max (2*c.1+c.2-3*n) (-(2*c.1+c.2))) (max (c.2-c.1-3*n) (c.1-c.2)) / 24
def tht (n : ℕ) (c : C2) : ℝ := (max 0 (min (10^12) (2*10^12 - dd n c)) : ℤ) * 1e-12
lemma cut (n : ℕ) : ∃ S, Cut S (tht n) ∧ (#S : ℝ) ≤ 3*(n+2*10^14)^2 := by
  obtain ⟨K, hK⟩ : ∃ K : ℕ, K = 10^14 := ⟨_, rfl⟩
  refine ⟨(range (n+2*K) ×ˢ range (3*(n+2*K))).image fun p => ((p.1:ℤ) - (p.2:ℤ)/3, (p.1:ℤ) - (p.2:ℤ)/3 + p.2 - 3*K), ⟨fun c => ⟨by unfold tht; positivity, ?_⟩, fun c r h => ?_, fun c z r h => ?_⟩, ?_⟩
  --> c : C2  ⊢ tht n c ≤ 1
  · grw [tht, show max 0 (min (10^12) (2*10^12 - dd n c)) ≤ 10^12 by omega]; /-> ⊢ ↑(10 ^ 12) * 1e-12 ≤ 1 -/ norm_num
  --> c : C2;  r : ℕ;  h : r < 289  ⊢ |tht n (c + off r) - tht n c| ≤ 1e-12
  · rw [tht, tht, ← sub_mul, abs_mul, ← Int.cast_sub, ← Int.cast_abs]
    --> ⊢ ↑|max 0 (min (10 ^ 12) (2 * 10 ^ 12 - dd n (c + off r))) - max 0 (min (10 ^ 12) (2 * 10 ^ 12 - dd n c))| * |1e-12| ≤ 1e-12
    have : dd n (c + off r) ≤ dd n c + 1 ∧ dd n c ≤ dd n (c + off r) + 1 := by simp only [dd, off, Prod.fst_add, Prod.snd_add]; omega
    trans (1:ℤ) * |1e-12|; swap; /-> ⊢ ↑1 * |1e-12| ≤ 1e-12 -/ · norm_num
    --> ⊢ … ≤ ↑1 * |1e-12|
    gcongr; rw [abs_le]; /-> ⊢ -1 ≤ … ∧ max 0 (min (10 ^ 12) (2 * 10 ^ 12 - dd n (c + off r))) - max 0 (min (10 ^ 12) (2 * 10 ^ 12 - dd n c)) ≤ 1 -/ omega
  --> c : C2
  --> z : c ∉ image (fun p => (↑p.1 - ↑p.2 / 3, ↑p.1 - ↑p.2 / 3 + ↑p.2 - 3 * ↑K)) (range (n + 2 * K) ×ˢ range (3 * (n + 2 * K)))
  --> r : ℕ;  h : r < 289  ⊢ tht n (c + off r) = 0
  · refine mul_eq_zero_of_left (Int.cast_eq_zero.2 (by_contra fun e => z (mem_image.2 ⟨(((2*c.1+c.2)/3+K).toNat, (c.2-c.1+3*K).toNat), ?_⟩))) _
    --> e : ¬max 0 (min (10 ^ 12) (2 * 10 ^ 12 - dd n (c + off r))) = 0  ⊢ (long)
    have : dd n (c + off r) < 2*10^12 := by omega
    clear e z; simp only [dd, off, Prod.fst_add, Prod.snd_add, mem_product, mem_range, Prod.ext_iff] at this ⊢; omega
  --> ⊢ ↑(#(image (fun p => (↑p.1 - ↑p.2 / 3, ↑p.1 - ↑p.2 / 3 + ↑p.2 - 3 * ↑K)) (range (n + 2 * K) ×ˢ range (3 * (n + 2 * K))))) ≤ 3 * (↑n + 2 * 10 ^ 14) ^ 2
  · grw [card_image_le, card_product, card_range, card_range]; push_cast; rw [hK]; push_cast; /-> ⊢ (↑n + 2 * 100000000000000) * (3 * (↑n + 2 * 100000000000000)) ≤ 3 * (↑n + 2 * 10 ^ 14) ^ 2 -/ linarith
lemma far (n T u) (hu : u ∈ Sq) (h : tht n T.1 ≠ 1) (s) (hs : s ∈ _root_.box n) : 1e9 ≤ ‖pos T u - Em s‖ := by
  contrapose! h
  --> h : ‖pos T u - Em s‖ < 1e9  ⊢ tht n T.1 = 1
  have a (k) := abs_le.1 ((Ei_le _ k).trans h.le)
  --> a : ∀ (k : Fin 2), -1e9 ≤ Ei (pos T u - Em s) k ∧ Ei (pos T u - Em s) k ≤ 1e9
  have b := pos_Ei T u hu
  --> b : |3 * Ei (pos T u) 0 - (2 * ↑T.1.1 + ↑T.1.2)| ≤ 2 ∧ |3 * Ei (pos T u) 1 - (↑T.1.2 - ↑T.1.1)| ≤ 2
  have c (k) : 0 ≤ s k ∧ s k ≤ n := ⟨hs.1 k, hs.2 k⟩
  simp only [abs_le, Ei_sub, Ei_Em, Pi.sub_apply] at a b
  --> a : ∀ (k : Fin 2), -1e9 ≤ Ei (pos T u) k - s k ∧ Ei (pos T u) k - s k ≤ 1e9
  --> b : (-2 ≤ … ∧ 3 * Ei (pos T u) 0 - (2 * ↑T.1.1 + ↑T.1.2) ≤ 2) ∧ -2 ≤ … ∧ 3 * Ei (pos T u) 1 - (↑T.1.2 - ↑T.1.1) ≤ 2
  have : dd n T.1 ≤ 10^12 := Int.ediv_le_of_le_mul (by simp) (by simp only [max_le_iff]; rify; /-> ⊢ (2 * ↑T.1.1 + ↑T.1.2 - 3 * ↑n ≤ 10 ^ 12 * 24 ∧ -(2 * ↑T.1.1 + ↑T.1.2) ≤ 10 ^ 12 * 24) ∧ ↑T.1.2 - ↑T.1.1 - 3 * ↑n ≤ 10 ^ 12 * 24 ∧ ↑T.1.1 - ↑T.1.2 ≤ 10 ^ 12 * 24 -/ and_intros <;> linarith [a 0, a 1, c 0, c 1])
  rw [tht, min_eq_left (by omega)]; /-> ⊢ ↑(max 0 (10 ^ 12)) * 1e-12 = 1 -/ norm_num
lemma isq (C : ℝ) : IntegrableOn (fun t : ℝ => C / t^2) (Set.Ioi (1/32)) ∧ ∫ t in Set.Ioi (1/32 : ℝ), C / t^2 = C * 32 := by
  have a := (integrableOn_Ioi_rpow_of_lt (a := -2) (c := 1/32) (by norm_num) (by norm_num)).const_mul C
  --> a : Integrable (fun x => C * x ^ (-2)) (volume.restrict (Set.Ioi (1 / 32)))
  have b := integral_Ioi_rpow_of_lt (a := -2) (c := 1/32) (by norm_num) (by norm_num)
  --> b : ∫ (t : ℝ) in Set.Ioi (1 / 32), t ^ (-2) = -(1 / 32) ^ (-2 + 1) / (-2 + 1)
  norm_num [zpow_ofNat] at a b; /-> a : Integrable (fun x => C * (x ^ 2)⁻¹) (volume.restrict (Set.Ioi (1 / 32)));  b : ∫ (t : ℝ) in Set.Ioi (1 / 32), (t ^ 2)⁻¹ = 32 -/ exact ⟨a, (integral_const_mul ..).trans (by rw [b])⟩
lemma W0_eq : W0 = 2 / √π * (rho * π * 32) := by unfold W0 rho; /-> ⊢ 2 / √π * (π * 32 / (10.85 * √3 * 16.275)) = 2 / √π * ((10.85 * √3 * 16.275)⁻¹ * π * 32) -/ ring
lemma att (n x) : 2 / √π * ∫ t in Set.Ioi (1/32), pt t (bg n) x ≤ (tht n (tl x).1 + 1e-9) * W0 := by
  have r := rho_pos
  --> r : 0 < rho
  rw [W0_eq, mul_left_comm, ← mul_assoc _ _ 32, ← (isq _).2]; gcongr _ * ?_
  --> ⊢ … ≤ ∫ (t : ℝ) in Set.Ioi (1 / 32), (tht n (tl x).1 + 1e-9) * (rho * π) / t ^ 2
  refine integral_mono_of_nonneg (.of_forall fun _ => pt_nn ..) (isq _).1 (aeI fun t h => ?_)
  --> t : ℝ;  h : 1 / 32 < t
  --> ⊢ (fun t => pt t (bg n) x) t ≤ (fun t => (tht n (tl x).1 + 1e-9) * (rho * π) / t ^ 2) t
  have t0 : 0 < t := by linarith
  dsimp only; rw [mul_div_assoc]
  --> ⊢ pt t (bg n) x ≤ (tht n (tl x).1 + 1e-9) * (rho * π / t ^ 2)
  by_cases e : tht n (tl x).1 = 1
  --> e : tht n (tl x).1 = 1
  · exact (bg_le t0 ..).trans (le_mul_of_one_le_left (by positivity) (by linarith))
  --> e : ¬tht n (tl x).1 = 1
  trans 1e-10 * pt (t/2) (bg n) x
  --> ⊢ pt t (bg n) x ≤ 1e-10 * pt (t / 2) (bg n) x
  · rw [pt, pt, bg_int _ _ (by fun_prop), bg_int _ _ (by fun_prop), ← integral_const_mul]
    --> ⊢ ∫ (s : Fin 2 → ℝ) in _root_.box n, ga t (x - Em s) ≤ ∫ (a : Fin 2 → ℝ) in _root_.box n, 1e-10 * ga (t / 2) (x - Em a)
    refine setIntegral_mono_on (Continuous.integrableOn_Icc (by fun_prop)) (Continuous.integrableOn_Icc (by fun_prop)) measurableSet_Icc fun s hs => ?_
    --> s : Fin 2 → ℝ;  hs : s ∈ _root_.box n  ⊢ ga t (x - Em s) ≤ 1e-10 * ga (t / 2) (x - Em s)
    have a := far n _ _ (tl_sq x) e s hs; rw [pos_ls] at a
    --> a : 1e9 ≤ ‖x - Em s‖
    have b : 1e11 ≤ t^2 * ‖x - Em s‖^2 := by grw [← a, ← h]; /-> ⊢ 1e11 ≤ (1 / 32) ^ 2 * 1e9 ^ 2 -/ norm_num
    rw [← one_le_div (ga_pos ..), mul_div_assoc, ga, ga, ← exp_sub]; grw [← add_one_le_exp]; /-> ⊢ 1 ≤ 1e-10 * (-(t / 2) ^ 2 * ‖x - Em s‖ ^ 2 - -t ^ 2 * ‖x - Em s‖ ^ 2 + 1) -/ linarith
  --> ⊢ 1e-10 * pt (t / 2) (bg n) x ≤ (tht n (tl x).1 + 1e-9) * (rho * π / t ^ 2)
  · grw [bg_le (half_pos t0), ← show 0 ≤ tht n (tl x).1 by unfold tht; positivity]; field_simp; /-> ⊢ 1e-10 * 2 ^ 2 ≤ 0 + 1e-9 -/ norm_num
def BB (n : ℕ) := 2 / √π * ∫ t in Set.Ioi (1/32), en t (bg n) (bg n)
lemma BB_lim : Tendsto (fun n : ℕ => BB n / n^2) atTop (𝓝 W0) := by
  have r := rho_pos
  --> r : 0 < rho
  rw [W0_eq, ← (isq _).2]; simp only [BB, mul_div_assoc (2/√π), ← integral_div]
  --> ⊢ Tendsto (fun n => 2 / √π * ∫ (a : ℝ) in Set.Ioi (1 / 32), en a (bg n) (bg n) / ↑n ^ 2) atTop (𝓝 (2 / √π * ∫ (t : ℝ) in Set.Ioi (1 / 32), rho * π / t ^ 2))
  refine .const_mul _ (tendsto_integral_of_dominated_convergence _ (fun _ => by fun_prop) (isq (rho*π)).1 (fun n => aeI fun t h => ?_) (aeI fun t h => bb_lim (by linarith)))
  --> n : ℕ;  t : ℝ;  h : 1 / 32 < t  ⊢ ‖en t (bg n) (bg n) / ↑n ^ 2‖ ≤ rho * π / t ^ 2
  rw [norm_of_nonneg (div_nonneg (en_nn ..) (by simp)), ← bg_vol]
  --> ⊢ en t (bg n) (bg n) / (bg n).real Set.univ ≤ rho * π / t ^ 2
  exact div_le_of_le_mul₀ (by simp) (by positivity) (en_le _ _ (bg_le (by linarith) n))
variable {N : ℕ}
lemma ct_ge (n) (x : Conf N) {t} (h : 0 < t) : -N/2 ≤ ct n t x := by
  have := en_psd (∑ i, Measure.dirac (x i)) (bg n) h
  --> this : 0 ≤ en t (∑ i, Measure.dirac (x i)) (∑ i, Measure.dirac (x i)) - 2 * en t (∑ i, Measure.dirac (x i)) (bg n) + en t (bg n) (bg n)
  rw [Sl.en_sum, Sl.en_sum] at this; simp only [Sl.en_sum'] at this
  --> this : 0 ≤ ∑ x_1, ∑ a, en t (Measure.dirac (x x_1)) (Measure.dirac (x a)) - 2 * ∑ a, en t (Measure.dirac (x a)) (bg n) + en t (bg n) (bg n)
  simp only [en.eq_1 t (.dirac _), pt.eq_1 t (.dirac _), integral_dirac] at this
  --> this : 0 ≤ ∑ x_1, ∑ x_2, ga t (x x_1 - x x_2) - 2 * ∑ x_1, pt t (bg n) (x x_1) + en t (bg n) (bg n)
  rw [ct, half_sum _ fun _ _ => ga_comm ..]; simp; /-> ⊢ -↑N / 2 ≤ (∑ i, ∑ j, ga t (x i - x j) - ↑N) / 2 - ∑ i, pt t (bg n) (x i) + en t (bg n) (bg n) / 2 -/ linarith
lemma coul_ge (n) (x : Conf N) (h : x.Injective) : ∑ i, ∑ j ∈ univ.erase i, wc (‖x i - x j‖^2) / 2 - ∑ i, (tht n (lc x i).1 + 1e-9) * W0 + BB n / 2 - N * (2 / √π / 64) ≤ coulomb n x := by
  have a := (ct_int n x h (Set.Ioc 0 (1/32)) fun _ h => h.1).1
  --> a : IntegrableOn (fun t => ct n t x) (Set.Ioc 0 (1 / 32)) volume
  have b := ct_int n x h (Set.Ioi (1/32)) (by simp)
  --> b : IntegrableOn (fun t => ct n t x) (Set.Ioi (1 / 32)) volume ∧ ∫ (t : ℝ) in Set.Ioi (1 / 32), ct n t x = ((∑ i, ∑ j < i, ∫ (t : ℝ) in Set.Ioi (1 / 32), ga t (x i - x j)) - ∑ i, ∫ (t : ℝ) in Set.Ioi (1 / 32), pt t (bg n) (x i)) + (∫ (t : ℝ) in Set.Ioi (1 / 32), en t (bg n) (bg n)) / 2
  rw [coul_eq n x h, ← Set.Ioc_union_Ioi_eq_Ioi (show (0:ℝ) ≤ 1/32 by simp), setIntegral_union Set.Ioc_disjoint_Ioi_same (by simp) a b.1, b.2]
  --> ⊢ … ≤ 2 / √π * ((∫ (x_1 : ℝ) in Set.Ioc 0 (1 / 32), ct n x_1 x) + (((∑ i, ∑ j < i, ∫ (t : ℝ) in Set.Ioi (1 / 32), ga t (x i - x j)) - ∑ i, ∫ (t : ℝ) in Set.Ioi (1 / 32), pt t (bg n) (x i)) + (∫ (t : ℝ) in Set.Ioi (1 / 32), en t (bg n) (bg n)) / 2))
  grw [← setIntegral_ge_of_const_le_real (by simp) (by simp) (fun t h => ct_ge n x h.1) a]
  --> ⊢ … ≤ 2 / √π * (-↑N / 2 * volume.real (Set.Ioc 0 (1 / 32)) + …)
  have c := sum_le_sum (s := univ) fun i _ => att n (x i)
  --> c : ∑ i, 2 / √π * ∫ (t : ℝ) in Set.Ioi (1 / 32), pt t (bg n) (x i) ≤ ∑ i, (tht n (tl (x i)).1 + 1e-9) * W0
  have d : ∑ i, ∑ j ∈ Iio i, wc (‖x i - x j‖^2) ≤ ∑ i, ∑ j ∈ Iio i, 2 / √π * ∫ t in Set.Ioi (1/32), ga t (x i - x j) := by
    unfold wc; gcongr with i _ j hj
    --> i : Fin N;  a✝ : i ∈ univ;  j : Fin N;  hj : j ∈ Iio i
    --> ⊢ ∫ (t : ℝ) in 1 / 32..1, rexp (-‖x i - x j‖ ^ 2 * t ^ 2) ≤ ∫ (t : ℝ) in Set.Ioi (1 / 32), ga t (x i - x j)
    rw [intervalIntegral.integral_of_le (by norm_num)]
    --> ⊢ ∫ (x_1 : ℝ) in Set.Ioc (1 / 32) 1, rexp (-‖x i - x j‖ ^ 2 * x_1 ^ 2) ∂volume ≤ …
    refine le_of_eq_of_le ?_ (setIntegral_mono_set (s := Set.Ioc (1/32) 1) (ga_iblet (sub_ne_zero.2 (h.ne (mem_Iio.1 hj).ne'))).integrableOn (.of_forall fun _ => (ga_pos ..).le) (.of_forall fun _ h => h.1))
    --> ⊢ … = ∫ (x_1 : ℝ) in Set.Ioc (1 / 32) 1, ga x_1 (x i - x j)
    simp [ga, mul_comm]
  rw [half_sum _ (by simp [norm_sub_rev])] at d
  --> d : (∑ i, ∑ j, wc (‖x i - x j‖ ^ 2) - ∑ i, wc (‖x i - x i‖ ^ 2)) / 2 ≤ …
  simp [← mul_sum, ← sum_div, lc, BB] at c d ⊢; linarith
def NF (ψ : Conf N → ℝ) (x : Conf N) := ∑ i, (DL 10 (U0 i (lc x)) (lc x i) (sco ψ x i) + ∑ j ∈ univ.erase i, DL 6 (U1 i j (lc x)) (lc x i) (sco ψ x i))
def EL (N n : ℕ) : ℝ := N * (par 0 - 45e-9 - (1+1e-9) * W0 - 2 / √π / 64) + BB n / 2 - 3*(n+2*10^14)^2 * (par 1 + par 2 / 2 + 2e-9)
lemma point (F : FL) (n ψ) (x : Conf N) (h : x.Injective) : EL N n ≤ (∑ i, BF 2 Me (sco ψ x i) (sco ψ x i)) / 2 + Sl.VV n x + NF ψ x := by
  obtain ⟨S, C, hS⟩ := cut n
  --> S : Finset C2;  C : Cut S (tht n);  hS : ↑(#S) ≤ 3 * (↑n + 2 * 10 ^ 14) ^ 2
  have ok (i) : (el (lc x) i).ok := ⟨by simp [el], pat_lt .., Fin.is_lt _, tl_sq _⟩
  have a := alg F _ ok (sco ψ x) (fun i j => ‖x i - x j‖^2) (by simp [norm_sub_rev]) fun i j r h => Eq.trans (by simp) (dist_pos _ _ (ls (tl (x i)) (x i)) (ls (tl (x j)) (x j)) r h)
  have b := mean F _ ok C (sco ψ x)
  --> b : ∑ i, (tht n (lc x i).1 * lfe (el (lc x) i).k (el (lc x) i).s (el (lc x) i).y - 45e-9) - ↑(#S) * (par 2 + 1e-9) / 2 ≤ ∑ i, ((∑ j, GG ((lc x j).1 - (lc x i).1) (el (lc x) i).t (el (lc x) j).t ((el (lc x) i).Z (sco ψ x i)) ((el (lc x) j).Z (sco ψ x j))) / 2 + 1e-9 * ∑ a ∈ range 45, (el (lc x) i).Z (sco ψ x i) a ^ 2)
  have c := tele F (lc x) C
  --> c : -(↑(#S) * (par 1 + 1e-9)) ≤ ∑ i, tht n (lc x i).1 * bb (el (lc x) i).t (el (lc x) i).m
  have d := sum_nonneg (s := univ) fun i _ => mul_nonneg (sub_nonneg.2 (C.i (lc x i).1).2) (sub_nonneg.2 ((lfe_le F (ok i).2.2.1 (ok i).2.2.2.1 (ok i).2.2.2.2).trans ((F.t1 _ (ok i).2.1).2.2 _ (ok i).1).2))
  --> d : 0 ≤ ∑ i, (1 - tht n (lc x i).1) * (bb (el (lc x) i).t (el (lc x) i).m + W0 - lfe (el (lc x) i).k (el (lc x) i).s (el (lc x) i).y)
  have e := coul_ge n x h
  --> e : ∑ i, ∑ j ∈ univ.erase i, wc (‖x i - x j‖ ^ 2) / 2 - ∑ i, (tht n (lc x i).1 + 1e-9) * W0 + BB n / 2 - ↑N * (2 / √π / 64) ≤ coulomb n x
  have f (i p) : (el (lc x) i).loc p = BF 2 Me p p / 2 + moire (x i) + DL 10 (U0 i (lc x)) (lc x i) p := by
    rw [← pos_ls (tl (x i)) (x i), moire_pos]; /-> ⊢ (el (lc x) i).loc p = BF 2 Me p p / 2 + Vm (ls (tl (x i)) (x i)).1 (ls (tl (x i)) (x i)).2 + DL 10 (U0 i (lc x)) (lc x i) p -/ rfl
  obtain ⟨_, _, _⟩ := F.g4
  --> left✝¹ : |∑ r ∈ range 289, gg r - par 2| + 1e-12 * ∑ r ∈ range 289, |gg r| ≤ 1e-9;  left✝ : 0 ≤ par 2
  --> right✝ : 0 ≤ par 1
  grw [EL, ← hS]
  --> ⊢ ↑N * (par 0 - 45e-9 - (1 + 1e-9) * W0 - 2 / √π / 64) + BB n / 2 - ↑(#S) * (par 1 + par 2 / 2 + 2e-9) ≤ …
  simp only [f, NF, Sl.VV, sub_mul, add_mul, mul_sub, mul_add, one_mul, sum_add_distrib, sum_sub_distrib, ← sum_div, sum_const, card_fin, nsmul_eq_mul] at a b d e ⊢
  --> b : ∑ x_1, tht n (lc x x_1).1 * lfe (el (lc x) x_1).k (el (lc x) x_1).s (el (lc x) x_1).y - ↑N * 45e-9 - (↑(#S) * par 2 + ↑(#S) * 1e-9) / 2 ≤ (∑ i, ∑ j, …) / 2 + ∑ x_1, 1e-9 * ∑ a ∈ range 45, (el (lc x) x_1).Z (sco ψ x x_1) a ^ 2
  --> d : 0 ≤ ∑ x_1, bb (el (lc x) x_1).t (el (lc x) x_1).m - ∑ x_1, tht n (lc x x_1).1 * bb (el (lc x) x_1).t (el (lc x) x_1).m + (↑N * W0 - ∑ x_1, tht n (lc x x_1).1 * W0) - (∑ x_1, lfe (el (lc x) x_1).k (el (lc x) x_1).s (el (lc x) x_1).y - ∑ x_1, tht n (lc x x_1).1 * lfe (el (lc x) x_1).k (el (lc x) x_1).s (el (lc x) x_1).y)
  --> e : (∑ i, ∑ i_1 ∈ univ.erase i, wc (‖x i - x i_1‖ ^ 2)) / 2 - (∑ x_1, tht n (lc x x_1).1 * W0 + ↑N * (1e-9 * W0)) + BB n / 2 - ↑N * (2 / √π / 64) ≤ coulomb n x
  --> ⊢ ↑N * par 0 - ↑N * 45e-9 - (↑N * W0 + ↑N * (1e-9 * W0)) - ↑N * (2 / √π / 64) + BB n / 2 - (↑(#S) * par 1 + ↑(#S) * (par 2 / 2) + ↑(#S) * 2e-9) ≤ … + (coulomb n x + ∑ i, moire (x i)) + (∑ x_1, DL 10 (U0 x_1 (lc x)) (lc x x_1) (sco ψ x x_1) + ∑ x_1, ∑ j ∈ univ.erase x_1, DL 6 (U1 x_1 j (lc x)) (lc x x_1) (sco ψ x x_1))
  linarith [(#S).cast_nonneg (α := ℝ)]
theorem lower (F : FL) {B} (hB : B ≤ LB) : Claim B := by
  have w : W0 ≤ 2 := by grw [W0, ← one_le_sqrt.2 (by linarith [pi_gt_three] : 1 ≤ π), pi_lt_four, ← s3.1]; /-> ⊢ 2 / 1 * (4 * 32 / (10.85 * 1.732 * 16.275)) ≤ 2 -/ norm_num
  have := (((BB_lim.div_const 2).const_add (par 0 - 45e-9 - (1+1e-9) * W0 - 2 / √π / 64)).sub ((((tendsto_const_div_atTop_nhds_zero_nat (2*10^14 : ℝ)).const_add 1).pow 2).mul_const (3 * (par 1 + par 2 / 2 + 2e-9)))).eventually_const_le (u := B) (by unfold LB at hB; /-> hB : B ≤ par 0 - 3 * (par 1 + par 2 / 2) - W0 / 2 - 2 / √π / 64 - 1e-7  ⊢ B < par 0 - 45e-9 - (1 + 1e-9) * W0 - 2 / √π / 64 + W0 / 2 - (1 + 0) ^ 2 * (3 * (par 1 + par 2 / 2 + 2e-9)) -/ linarith)
  --> this : ∀ᶠ (a : ℕ) in atTop, B ≤ par 0 - 45e-9 - (1 + 1e-9) * W0 - 2 / √π / 64 + BB a / ↑a ^ 2 / 2 - (1 + 2 * 10 ^ 14 / ↑a) ^ 2 * (3 * (par 1 + par 2 / 2 + 2e-9))
  filter_upwards [this, eventually_gt_atTop 0] with n h p
  --> n : ℕ
  --> h : B ≤ par 0 - 45e-9 - (1 + 1e-9) * W0 - 2 / √π / 64 + BB n / ↑n ^ 2 / 2 - (1 + 2 * 10 ^ 14 / ↑n) ^ 2 * (3 * (par 1 + par 2 / 2 + 2e-9))
  --> p : 0 < n
  --> ⊢ ∀ (ψ : (Fin (n ^ 2) → Space) → ℝ), IsState (n ^ 2) (n ^ 2 / 2) ψ → ↑n ^ 2 * B ≤ energy (fun x => coulomb n x + ∑ i, moire (x i)) ψ
  rintro ψ ⟨d, k, -, o⟩
  --> ψ : (Fin (n ^ 2) → Space) → ℝ;  d : ContDiff ℝ (↑⊤) ψ;  k : HasCompactSupport ψ
  --> o : ∫ (x : Fin (n ^ 2) → Space), ψ x ^ 2 = 1
  replace d : ContDiff ℝ 1 ψ := d.of_le (by simp)
  trans EL (n^2) n
  --> ⊢ ↑n ^ 2 * B ≤ EL (n ^ 2) n
  · grw [h]; apply le_of_eq; unfold EL; push_cast; /-> ⊢ ↑n ^ 2 * (par 0 - 45e-9 - (1 + 1e-9) * W0 - 2 / √π / 64 + BB n / ↑n ^ 2 / 2 - (1 + 2 * 10 ^ 14 / ↑n) ^ 2 * (3 * (par 1 + par 2 / 2 + 2e-9))) = ↑n ^ 2 * (par 0 - 45e-9 - (1 + 1e-9) * W0 - 2 / √π / 64) + BB n / 2 - 3 * (↑n + 2 * 10 ^ 14) ^ 2 * (par 1 + par 2 / 2 + 2e-9) -/ field_simp
  --> ⊢ EL (n ^ 2) n ≤ energy (fun x => coulomb n x + ∑ i, moire (x i)) ψ
  have a : Null fun x => NF ψ x * ψ x ^ 2 := by
    simp only [NF, sum_mul, add_mul]
    --> ⊢ Null fun x => ∑ x_1, (DL 10 (U0 x_1 (lc x)) (lc x x_1) (sco ψ x x_1) * ψ x ^ 2 + ∑ i ∈ univ.erase x_1, DL 6 (U1 x_1 i (lc x)) (lc x x_1) (sco ψ x x_1) * ψ x ^ 2)
    exact .sum fun i _ => .add (null1 (adm0 F i) d k) (.sum fun j h => null1 (adm1 F i j (ne_of_mem_erase h)) d k)
  have b := Sl.VV_ible n (f := fun x => ψ x ^ 2) (d.continuous.pow 2) (k.comp_left (g := (·^2)) (by simp))
  --> b : Integrable (fun x => Sl.VV n x * ψ x ^ 2) volume
  have c : Integrable fun x => 1/2 * ∑ i, ∑ k, fderiv ℝ ψ x (Pi.single i (EuclideanSpace.single k 1)) ^ 2 :=
    .const_mul (integrable_finsetSum _ fun _ _ => integrable_finsetSum _ fun _ _ => by
      --> x✝³ : Fin (n ^ 2);  x✝² : x✝³ ∈ univ;  x✝¹ : Fin 2;  x✝ : x✝¹ ∈ univ
      --> ⊢ Integrable (fun a => (fderiv ℝ ψ a) (Pi.single x✝³ (EuclideanSpace.single x✝¹ 1)) ^ 2) volume
      simp only [sq]; exact cc_ible ((d.continuous_fderiv one_ne_zero).clm_apply continuous_const) (k.fderiv_apply ℝ _) ((d.continuous_fderiv one_ne_zero).clm_apply continuous_const)) _
  have := integral_mono_ae ((integrable_of_integral_eq_one o).const_mul (EL (n^2) n)) ((c.add b).add a.1) ((ae_inj _).mono fun x h => by
    --> x : Conf (n ^ 2);  h : Function.Injective x
    --> ⊢ (fun x => EL (n ^ 2) n * ψ x ^ 2) x ≤ (((fun x => 1 / 2 * ∑ i, ∑ k, (fderiv ℝ ψ x) (Pi.single i (EuclideanSpace.single k 1)) ^ 2) + fun x => Sl.VV n x * ψ x ^ 2) + fun x => NF ψ x * ψ x ^ 2) x
    have := sum_le_sum (s := univ) fun i _ => sco_le ψ x i
    --> this : ∑ i, BF 2 Me (sco ψ x i) (sco ψ x i) * ψ x ^ 2 ≤ ∑ i, ∑ k, (fderiv ℝ ψ x) (Pi.single i (EuclideanSpace.single k 1)) ^ 2
    rw [← sum_mul] at this; simp only [Pi.add_apply]; grw [point F n ψ x h]; /-> this : (∑ i, BF 2 Me (sco ψ x i) (sco ψ x i)) * ψ x ^ 2 ≤ …  ⊢ ((∑ i, BF 2 Me (sco ψ x i) (sco ψ x i)) / 2 + Sl.VV n x + NF ψ x) * ψ x ^ 2 ≤ … + Sl.VV n x * ψ x ^ 2 + NF ψ x * ψ x ^ 2 -/ linarith)
  --> this : ∫ (x : Fin (n ^ 2) → Space), EL (n ^ 2) n * ψ x ^ 2 ≤ ∫ (x : Fin (n ^ 2) → Space), (((fun x => 1 / 2 * ∑ i, ∑ k, (fderiv ℝ ψ x) (Pi.single i (EuclideanSpace.single k 1)) ^ 2) + fun x => Sl.VV n x * ψ x ^ 2) + fun x => NF ψ x * ψ x ^ 2) x
  rwa [integral_add' (c.add b) a.1, integral_add' c b, a.2, integral_const_mul, integral_const_mul, o, mul_one, add_zero] at this
end Lo
end
end

theorem main : Facts → Claim (-0.1303582) ∧ ¬Claim (-0.122963) := by
  rintro ⟨h0, h1, h2, h3, h4, h5, h6, h7, h8, h9, h10, h11, h12, h13, h14, h15, h16, h17, h18, h19, h20, h21, h22, h23, h24, h25, h26, h27, h28, h29, h30, h31, h32, h33, -⟩
  --> h0 : ∀ a < 33, ∀ b < 33, Numerics.cr (32 - a) (32 - b) = Numerics.cr a b ∧ Numerics.ci (32 - a) (32 - b) = -Numerics.ci a b
  --> h1 : ∀ b < 33, ∀ p < 2, ∑ a ∈ Finset.range 33, Numerics.cr a b * (Numerics.sg a * (↑a - 16) ^ p) = 0 ∧ ∑ a ∈ Finset.range 33, Numerics.ci a b * (Numerics.sg a * (↑a - 16) ^ p) = 0
  --> h2 : ∀ b < 33, ∀ p < 2, ∑ a ∈ Finset.range 33, Numerics.cr b a * (Numerics.sg a * (↑a - 16) ^ p) = 0 ∧ ∑ a ∈ Finset.range 33, Numerics.ci b a * (Numerics.sg a * (↑a - 16) ^ p) = 0
  --> h3 : ∑ a ∈ Finset.range 33, ∑ b ∈ Finset.range 33, (Numerics.cr a b * Numerics.cr a b + Numerics.ci a b * Numerics.ci a b) * Numerics.sg a = 0
  --> h4 : 0 < Numerics.nrm
  --> h5 : Numerics.kin + Numerics.pot + Numerics.har - (Numerics.slf + 1993e-6) / √Real.pi < -0.122963
  --> h6 : ∀ w < 19, Numerics.wr w < 289 ∧ Numerics.wo (Numerics.wr w) = w
  --> h7 : ∀ r < 289, (Numerics.wo r = 19 ∨ Numerics.wo r < 19 ∧ Numerics.wr (Numerics.wo r) = r) ∧ ∀ t < 3, Numerics.ac t (Numerics.wo (288 - r)) = Numerics.ac t (Numerics.wo r)
  --> h8 : Numerics.wr 18 = 144 ∧ ∀ k < 3, Numerics.wr (2 * k) = Numerics.er k ∧ Numerics.wr (2 * ((k + 1) % 3) + 1) = 288 - Numerics.er k
  --> h9 : ∀ k < 3, ∀ i < 14, Numerics.es k 0 i < 19 ∧ Numerics.es k 1 i < 19 ∧ Numerics.wr (Numerics.es k 0 i) / 17 + 8 = Numerics.wr (Numerics.es k 1 i) / 17 + Numerics.er k / 17 ∧ Numerics.wr (Numerics.es k 0 i) % 17 + 8 = Numerics.wr (Numerics.es k 1 i) % 17 + Numerics.er k % 17
  --> h10 : 0 < Numerics.nB ∧ ∀ i < 17, 0 < Numerics.WW i
  --> h11 : ∀ k < Numerics.nB, ∀ l < Numerics.nB, Numerics.psd (Numerics.nG * 2) fun a b => Numerics.HH k l (a / 2) (b / 2) (a % 2) (b % 2)
  --> h12 : ∀ t < 3, ∀ a < 45, |∑ r ∈ Finset.range 289, Numerics.gb t r a - if a < 15 then Numerics.lf a else 0| + 1e-12 * ∑ r ∈ Finset.range 289, |Numerics.gb t r a| ≤ 1e-9
  --> h13 : |∑ r ∈ Finset.range 289, Numerics.gg r - Numerics.par 2| + 1e-12 * ∑ r ∈ Finset.range 289, |Numerics.gg r| ≤ 1e-9 ∧ 0 ≤ Numerics.par 2 ∧ 0 ≤ Numerics.par 1
  --> h14 : ∀ t < 3, ∀ u < 3, ∀ r < 289, r = 144 ∧ (u ≠ t ∨ t = 0) ∨ ∀ a < 15, ∀ b < 15, Numerics.Ms t u r (15 + a) (15 + b) = 0 ∧ Numerics.Ms t u r (30 + a) (30 + b) = 0 ∧ ((u = t ∧ Numerics.ac t (Numerics.wo r) = 1) ∧ a < 9 ∨ Numerics.Ms t u r (15 + a) b = 0)
  --> h15 : ∀ t < 3, ∀ r < 289, Numerics.ac t (Numerics.wo r) ≠ 1 ∨ Numerics.psd 90 fun a b => if a < 45 then if b < 45 then Numerics.Dd (Numerics.wo r) a b else 2 * Numerics.Pd (Numerics.wo r) a (b - 45) else if b < 45 then 0 else Numerics.Dd (Numerics.wo (288 - r)) (a - 45) (b - 45)
  --> h16 : ∀ t < 3, ∀ w < 19, Numerics.ac t w ≠ 1 ∨ (Numerics.psd 45 fun a b => Numerics.Dd w a b) ∧ ∀ k < 3, Numerics.psd 4 fun a b => if a < 2 then if b < 2 then Numerics.Th w k a b else 2 * Numerics.Me a (b - 2) else if b < 2 then 0 else ∑ e ∈ Finset.range 2, Numerics.Ev w k e (a - 2) * Numerics.Ev w k e (b - 2)
  --> h17 : ∀ u < 3, ∀ r < 289, ∀ e < 6, ∀ b < 30, b < 15 ∧ 0 < r / 17 ∧ r / 17 < 16 ∧ 0 < r % 17 ∧ r % 17 < 16 ∨ r = 144 ∨ r = Numerics.wr e ∨ Numerics.An 0 u r (9 + e) b = 0
  --> h18 : ∀ u < 3, ∀ r < 289, ∀ z < 289, ∀ k < 3, ∀ b < 30, r = 144 ∨ z = 144 ∨ r + 144 ≠ z + Numerics.er k ∨ Numerics.An 0 u r (9 + 2 * k) b + Numerics.An 0 u z (9 + (2 * ((k + 1) % 3) + 1)) b = 0
  --> h19 : ∀ c < 66, ∀ k < 3, ∀ a < 15, ∀ j < 6, Numerics.Vc c k a 0 0 j + Numerics.Vc c ((k + 1) % 3) a 1 0 j = 0 ∧ ∀ e < 2, ∑ i ∈ Finset.range 6, Numerics.Vc c k a e i j = if a = 9 + (2 * k + e) ∧ j = 0 ∧ c < 64 ∧ Numerics.bo 0 c (2 * k + e) = 0 then 1 else 0
  --> h20 : ∀ d < 13, ∀ i < d + 1, ∀ j < d + 1, ∑ k ∈ Finset.range (d + 1), Numerics.bt d k i * (↑j ^ k * (↑d - ↑j) ^ (d - k)) = if i = j then ↑d.factorial * ↑d ^ d else 0
  --> h21 : ∀ k < 3, ∀ a < 5, ∀ b < 5, 0 ≤ ∑ j ∈ Finset.range 5, Numerics.bt 4 b j * ∑ i ∈ Finset.range 5, Numerics.bt 4 a i * (Numerics.par 3 - Numerics.lfe k (Numerics.nod 0 1 4 i) (Numerics.nod 0 1 4 j))
  --> h22 : ∀ c < 66, ∀ k < 3, 0 < Numerics.sub c ∧ ∀ i < Numerics.sub c, ∀ j < Numerics.sub c, Numerics.mchk c k (↑i / ↑(Numerics.sub c)) (↑(i + 1) / ↑(Numerics.sub c)) (↑j / ↑(Numerics.sub c)) (↑(j + 1) / ↑(Numerics.sub c)) = 0
  --> h24 : ∀ t < 3, ∀ u < 3, ∀ r < 145, r = 144 ∧ (u ≠ t ∨ t = 0) ∨ ∀ k < 3, ∀ l < 3, ∀ a < u / 2 + 1, ∀ b < t / 2 + 1, Numerics.isroot (Numerics.root t u r k l a b) t u r k l a b = 0
  --> h25 : ∀ n < Numerics.nJ, Numerics.job n = 0
  --> h26 : ∀ g < 6, ∀ w < 19, Numerics.pw g w < 19 ∧ ∀ x < 19, Numerics.pw g w ≠ Numerics.pw g x ∨ w = x
  --> h27 : ∀ c < 66, ∀ k < 3, ∀ w < 19, ∀ i < 7, ∀ j < 7, Numerics.al (c - 63) w k i j = Numerics.al (Numerics.pc k c - 63) (Numerics.pw k w) 0 i j ∧ Numerics.al (c - 63) w k i j = Numerics.al (Numerics.pc (k + 3) c - 63) (Numerics.pw (k + 3) w) 0 j i
  --> h28 : ∀ c < 66, ∀ k < 3, ∀ x < 3, ∀ z < 3, ∀ i < 13, ∀ j < 13, Numerics.Nd c k x z i j = Numerics.Nd (Numerics.pc k c) 0 x z i j ∧ Numerics.Nd c k x z i j = Numerics.Nd (Numerics.pc (k + 3) c) 0 ((3 - x) % 3) ((3 - z) % 3) j i
  --> h29 : ∀ t < 3, ∀ m < 262144, ∀ k < 3, Numerics.ji t m k / 2 < Numerics.nJ ∧ Numerics.jc (Numerics.ji t m k / 2) = Numerics.pc (k + 3 * (Numerics.ji t m k % 2)) (Numerics.cl t m) ∧ ∀ w < 19, Numerics.ub (Numerics.jc (Numerics.ji t m k / 2)) (Numerics.jm (Numerics.ji t m k / 2)) (Numerics.pw (k + 3 * (Numerics.ji t m k % 2)) w) = Numerics.ub (Numerics.cl t m) m w
  --> h30 : ∀ t < 3, ∀ m < 262144, ∀ k < 3, ∀ j < 10, Numerics.FF t m k 0 0 j + Numerics.FF t m ((k + 1) % 3) 1 0 j = 0 ∧ ∑ i ∈ Finset.range 10, Numerics.FF t m k 0 i j = Numerics.Jt (Numerics.key k 0 (min t 1) m) j ∧ ∑ i ∈ Finset.range 10, Numerics.FF t m ((k + 1) % 3) 1 i j = -Numerics.Jt (Numerics.key k 1 (min t 1) m) j
  --> h31 : ∀ m < 262144, 0 ≤ Numerics.TT 0 m + Numerics.par 1 ∧ 0 ≤ Numerics.bb 2 m ∧ ∀ t < 3, 0 ≤ (↑t + 1) * Numerics.bb t m + Numerics.TT 1 m + Numerics.par 1 ∧ Numerics.par 3 ≤ Numerics.bb t m + Numerics.W0
  --> h32 : ∀ m < 262144, ∀ k < 3, ∀ t < 2, |Numerics.tau (Numerics.key k 0 t m)| ≤ 100
  --> h33 : -0.1303582 ≤ Numerics.LB
  exact ⟨Lo.lower ⟨h6, h7, h8, h9, h10, h11, h12, h13, h14, h15, h16, h17, h18, h19, h20, h21, h22, h23, h24, h25, h26, h27, h28, h29, h30, h31, h32, h33⟩ h33, Sl.upperF ⟨h0, h1, h2, h3, h4, h5⟩⟩
```
